# Kagome antiferromagnet: a lower bound proved in Lean

## Problem

I want a rigorous lower bound on the ground-state energy per site of the spin-1/2 Heisenberg antiferromagnet on the kagome lattice, a leading candidate for a quantum spin liquid. The Hamiltonian is the sum of Sᵢ·Sⱼ over all pairs of nearest neighbours, in units of the exchange, on a periodic lattice of L × L cells with three sites each, in the limit of large L. The Lean also allows the two kinds of triangle to differ, and second neighbours to interact, but here they don't. The known value, from the DMRG calculation of Depenbrock, McCulloch and Schollwöck (arXiv:1205.4858), is -0.4386.

## Result

The exact value is at least -0.44512756.

## The claim in Lean 4

```lean
import Mathlib

open scoped Matrix

/-- The exchange on the triangles that point down. On those that point up it is 1. -/
noncomputable def breathing : ℝ := 1

/-- The exchange between second neighbours. -/
noncomputable def secondNeighbour : ℝ := 0

/-- Operators on spins 1/2 at the sites `Λ`. In a basis state each spin is up (0) or down (1). -/
abbrev Operator (Λ : Type) := Matrix (Λ → Fin 2) (Λ → Fin 2) ℂ

/-- The x, y and z components of one spin. -/
noncomputable def spinMatrix : Fin 3 → Matrix (Fin 2) (Fin 2) ℂ :=
  ![!![0, 1 / 2; 1 / 2, 0], !![0, -Complex.I / 2; Complex.I / 2, 0], !![1 / 2, 0; 0, -1 / 2]]

/-- Component `a` of the spin at site `x`. -/
noncomputable def spin {Λ : Type} [Fintype Λ] [DecidableEq Λ] (a : Fin 3) (x : Λ) : Operator Λ :=
  .of fun s t => if ∀ y, y ≠ x → s y = t y then spinMatrix a (s x) (t x) else 0

/-- The scalar product of the spins at `x` and `y`. -/
noncomputable def exchange {Λ : Type} [Fintype Λ] [DecidableEq Λ] (x y : Λ) : Operator Λ :=
  ∑ a, spin a x * spin a y

/-- A site is one of the three corners of one of `L ^ 2` triangles that point up. -/
abbrev Site (L : ℕ) := ZMod L × ZMod L × Fin 3

/-- The six sites around a hexagon, in order. Each bond is an edge of exactly one hexagon. -/
def hexagon {L : ℕ} (i j : ZMod L) : Fin 6 → Site L :=
  ![(i, j, 1), (i + 1, j, 0), (i + 1, j, 2), (i, j + 1, 1), (i, j + 1, 0), (i, j, 2)]

noncomputable def hamiltonian (L : ℕ) [NeZero L] : Operator (Site L) :=
  ∑ i, ∑ j, ∑ k : Fin 6,
    ((if Even k.val then breathing else 1) • exchange (hexagon i j k) (hexagon i j (k + 1)) +
      secondNeighbour • exchange (hexagon i j k) (hexagon i j (k + 2)))

/-- `ψ` is a normalised state, given by its amplitude on each basis state. -/
def IsState {B : Type} [Fintype B] (ψ : B → ℂ) : Prop :=
  ∑ s, ‖ψ s‖ ^ 2 = 1

/-- The mean of the operator `A` in the state `ψ`. -/
noncomputable def mean {B : Type} [Fintype B] (A : Matrix B B ℂ) (ψ : B → ℂ) : ℝ :=
  (star ψ ⬝ᵥ A *ᵥ ψ).re

/-- On every large enough lattice, every state's energy per site is at least `bound`. -/
def Claim (bound : ℝ) : Prop :=
  ∀ᶠ L : ℕ in Filter.atTop, ∀ [NeZero L], ∀ ψ, IsState ψ →
    3 * L ^ 2 * bound ≤ mean (hamiltonian L) ψ
```

## Numerical facts

These assertions were checked in ball arithmetic. The proof assumes them, as the proposition `Facts` about exact real numbers, with their definitions in the namespace `Numerics`. A body of `...` stands for an array in the certificate.

```python
# Written by solver/program.py. See solver/README.md for the argument.
bits = 64

# ---- Small tools. A signed integer x is stored as 2^62 + x. ----
@table(64)
def twoTo(i: Nat) -> Nat:
    return 2 ** i
chunk = 4096
def sgn(n: Nat) -> Real:
    return 1 if n % 2 == 0 else -1
def halfOf(w: Nat, i: Nat) -> Nat:
    return w % 4294967296 * (1 - i % 2) + w // 4294967296 * (i % 2)
def thirdOf(w: Nat, r: Nat) -> Nat:
    return w % 2097152 * ((5 - r) // 5) + w // 2097152 % 2097152 * (r % 2) + w // 4398046511104 * (r // 2)
def byteAt(w: Nat, d: Nat) -> Nat:
    return 0 if w // 1 % 256 == d else 1 if w // 256 % 256 == d else 2 if w // 65536 % 256 == d else 3 if w // 16777216 % 256 == d else 4 if w // 4294967296 % 256 == d else 5 if w // 1099511627776 % 256 == d else 6 if w // 281474976710656 % 256 == d else 7 if w // 72057594037927936 % 256 == d else 8
def timesFraction(x: Nat, p: Nat, q: Nat) -> Nat:
    return x // q * p + x % q * p // q
def rescale(x: Nat, p: Nat, q: Nat) -> Nat:
    return 4611686018427387904 + timesFraction(x - 4611686018427387904, p, q) - timesFraction(4611686018427387904 - x, p, q)
def negateIf(n: Nat, x: Nat) -> Nat:
    return x if n % 2 == 0 else 9223372036854775808 - x

# ---- The point group. Element g is the matrix [[ma - 1, mb - 1], [mc - 1, md - 1]]. ----
ng = 12
def compose(g: Nat, h: Nat) -> Nat:
    return (g + (h if g < 6 else 12 - h)) % 6 + (g // 6 + h // 6) % 2 * 6
def ma(g: Nat) -> Nat:
    return 493376 // 3 ** g % 3
def mb(g: Nat) -> Nat:
    return 417664 // 3 ** g % 3
def mc(g: Nat) -> Nat:
    return 189592 // 3 ** g % 3
def md(g: Nat) -> Nat:
    return 38168 // 3 ** g % 3

# ---- 256 sites. The image of site u under g is (sx - 16, sy - 16). Points with two even coordinates are hexagons' centres. ----
def sx(g: Nat, u: Nat) -> Nat: ...
def sy(g: Nat, u: Nat) -> Nat: ...
assert all(sx(g, u) < 32 and sy(g, u) < 32 and (sx(g, u) % 2 == 1 or sy(g, u) % 2 == 1)
    and sx(g, u) + sx(0, u) + sy(0, u) + 16 * (ma(g) + mb(g)) == ma(g) * sx(0, u) + mb(g) * sy(0, u) + 48
    and sy(g, u) + sx(0, u) + sy(0, u) + 16 * (mc(g) + md(g)) == mc(g) * sx(0, u) + md(g) * sy(0, u) + 48
    and all(u == v or sx(g, u) != sx(g, v) or sy(g, u) != sy(g, v) for v in range(256)) for g in range(ng) for u in range(256))

# ---- The operator on d sites is a sum of strings of 1, X, Z and XZ, written in base 4. Some reorderings change only its sign. ----
def nStr(d: Nat) -> Nat: ...
def strCode(d: Nat, u: Nat) -> Nat: ...
def strNeg(d: Nat, u: Nat) -> Nat: ...
def nRo(d: Nat) -> Nat: ...
def ro(d: Nat, i: Nat, l: Nat) -> Nat: ...
def roNeg(d: Nat, i: Nat) -> Nat: ...
def roTo(d: Nat, i: Nat, u: Nat) -> Nat: ...
def dig(c: Nat, j: Nat) -> Nat:
    return c // twoTo(2 * j) % 4
assert all(all(ro(d, i, l) < d for l in range(d)) and all(roTo(d, i, u) < nStr(d) and all(roTo(d, i, v) != roTo(d, i, u) for v in range(u))
    and sgn(strNeg(d, roTo(d, i, u))) == sgn(roNeg(d, i)) * sgn(strNeg(d, u))
    and all(dig(strCode(d, roTo(d, i, u)), j) == sum(dig(strCode(d, u), l) if ro(d, i, l) == j else 0 for l in range(d)) for j in range(d))
    for u in range(nStr(d))) for d in range(9) for i in range(nRo(d)))

# ---- A shape is a way for two operators to overlap. The Hermitian part of their product is a sum of terms, ----
# ---- each tC - 1024 times a product of tK scalar products. This is checked string by string. ----
def nShapes() -> Nat: ...
def shN(s: Nat) -> Nat: ...
def shA(s: Nat) -> Nat: ...
def shB(s: Nat) -> Nat: ...
def shLab(s: Nat, l: Nat) -> Nat: ...
def shOff(s: Nat) -> Nat: ...
def shLen(s: Nat) -> Nat: ...
def tC(t: Nat) -> Nat: ...
def tK(t: Nat) -> Nat: ...
def tP(t: Nat, i: Nat) -> Nat: ...
def tQ(t: Nat, i: Nat) -> Nat: ...
def pauliProduct(a: Nat, b: Nat) -> Nat:
    return (a + b) % 2 + 2 * ((a // 2 + b // 2) % 2)
def pauliSign(a: Nat, b: Nat) -> Nat:
    return a // 2 * (a + b)
def stringSign(n: Nat, c: Nat, e: Nat) -> Nat:
    return sum(pauliSign(dig(c, j), dig(e, j)) for j in range(n))
@table(nShapes(), 81)
def bCode(s: Nat, v: Nat) -> Nat:
    return sum(dig(strCode(shB(s), v), l) * twoTo(2 * shLab(s, l)) for l in range(shB(s)))
def lCode(s: Nat, u: Nat, v: Nat) -> Nat:
    return sum(pauliProduct(dig(strCode(shA(s), u), j), dig(bCode(s, v), j)) * twoTo(2 * j) for j in range(shN(s)))
def lCoef(s: Nat, u: Nat, v: Nat) -> Real:
    return sgn(strNeg(shA(s), u)) * sgn(strNeg(shB(s), v)) * ((sgn(stringSign(shN(s), strCode(shA(s), u), bCode(s, v))) + sgn(stringSign(shN(s), bCode(s, v), strCode(shA(s), u)))) / 2)
@table(6561, 8)
def trit(u: Nat, i: Nat) -> Nat:
    return u // 3 ** i % 3
def rCode(t: Nat, u: Nat) -> Nat:
    return sum((trit(u, i) + 1) * (twoTo(2 * tP(t, i)) + twoTo(2 * tQ(t, i))) for i in range(tK(t)))
def rCoef(t: Nat, u: Nat) -> Real:
    return (real(tC(t)) - 1024) * sgn(sum(trit(u, i) // 2 for i in range(tK(t))))
def rIndexOf(t: Nat, c: Nat, i: Nat, k: Nat) -> Nat:
    return 0 if k == 0 else (6561 if dig(c, tP(t, i)) == 0 or dig(c, tP(t, i)) != dig(c, tQ(t, i)) else dig(c, tP(t, i)) - 1 + 3 * rIndexOf(t, c, i + 1, k - 1))
def rIndex(t: Nat, c: Nat) -> Nat:
    return rIndexOf(t, c, 0, tK(t))
def rPart(t: Nat, c: Nat) -> Real:
    u = rIndex(t, c)
    return rCoef(t, u) if u < 3 ** tK(t) and rCode(t, u) == c else 0
def shapeErrors(s: Nat) -> Nat:
    na = nStr(shA(s))
    nb = nStr(shB(s))
    @table(na, nb)
    def lhs(u: Nat, v: Nat) -> Nat:
        return lCode(s, u, v)
    def wrong(c: Nat) -> Nat:
        x = sum(0 if sum(1 if lhs(u, v) == c else 0 for v in range(nb)) == 0 else sum(lCoef(s, u, v) if lhs(u, v) == c else 0 for v in range(nb)) for u in range(na))
        y = sum(rPart(shOff(s) + t, c) for t in range(shLen(s)))
        return 0 if x == y else 1
    return sum(wrong(lhs(u, v)) for u in range(na) for v in range(nb)) + sum(wrong(rCode(shOff(s) + t, u)) for t in range(shLen(s)) for u in range(3 ** tK(shOff(s) + t)))
assert all(shA(s) <= shN(s) and all(shLab(s, l) < shN(s) for l in range(shB(s)))
    and all(dig(strCode(shA(s), u), j) == sum(dig(strCode(shA(s), u), l) if l == j else 0 for l in range(shA(s))) for u in range(nStr(shA(s))) for j in range(shN(s)))
    and all(dig(bCode(s, v), j) == sum(dig(strCode(shB(s), v), l) if shLab(s, l) == j else 0 for l in range(shB(s))) for v in range(nStr(shB(s))) for j in range(shN(s)))
    and all(dig(lCode(s, u, v), j) == pauliProduct(dig(strCode(shA(s), u), j), dig(bCode(s, v), j)) for u in range(nStr(shA(s))) for v in range(nStr(shB(s))) for j in range(shN(s)))
    and all(tC(shOff(s) + t) <= 2048 and all(tP(shOff(s) + t, i) < shN(s) and tQ(shOff(s) + t, i) < shN(s) for i in range(tK(shOff(s) + t)))
        and all(rIndex(shOff(s) + t, rCode(shOff(s) + t, u)) == u and all(dig(rCode(shOff(s) + t, u), j)
            == sum((trit(u, i) + 1) * ((1 if tP(shOff(s) + t, i) == j else 0) + (1 if tQ(shOff(s) + t, i) == j else 0)) for i in range(tK(shOff(s) + t)))
            for j in range(shN(s))) for u in range(3 ** tK(shOff(s) + t))) for t in range(shLen(s)))
    and shapeErrors(s) == 0 for s in range(nShapes()))

# ---- The basis. Operator a, moved by g, is on the sites opSite(a * ng + g, l). ----
def nOps() -> Nat: ...
def opDeg(a: Nat) -> Nat: ...
def opHome(a: Nat, l: Nat) -> Nat: ...
def moved(g: Nat, u: Nat) -> Nat: ...
@table(nOps() * ng, 8)
def opSite(x: Nat, l: Nat) -> Nat:
    return moved(x % ng, opHome(x // ng, l)) % 256
assert all(sx(0, opSite(a * ng + g, l)) == sx(g, opSite(a * ng, l)) and sy(0, opSite(a * ng + g, l)) == sy(g, opSite(a * ng, l)) for a in range(nOps()) for g in range(ng) for l in range(opDeg(a)))

# ---- A matching (k, x, y) pairs the k bytes of x with those of y. A symmetry c is a group element and a translation. ----
@table(16, 65536)
def pairCode(g: Nat, q: Nat) -> Nat:
    a = sx(g % ng, q // 256) * 1024 + sy(g % ng, q // 256)
    b = sx(g % ng, q % 256) * 1024 + sy(g % ng, q % 256)
    return min(a, b) * 1048576 + max(a, b)
def movedPair(c: Nat, u: Nat, v: Nat) -> Nat:
    return pairCode(c % 16, u * 256 + v) + (c // 16 % 64 * 2048 + c // 1024 % 64 * 2) * 1048577
def occurrences(z: Nat, c: Nat, k: Nat, x: Nat, y: Nat) -> Nat:
    return 0 if k == 0 else occurrences(z, c, k - 1, x // 256, y // 256) + (1 if z == movedPair(c, x % 256, y % 256) else 0)
def unmatched(c: Nat, e: Nat, k: Nat, x: Nat, y: Nat, u: Nat, v: Nat, i: Nat, p: Nat, q: Nat) -> Nat:
    z = movedPair(c, p % 256, q % 256)
    return 0 if i == 0 else unmatched(c, e, k, x, y, u, v, i - 1, p // 256, q // 256) + (0 if occurrences(z, c, k, x, y) == occurrences(z, e, k, u, v) else 1)
# The standard position of a matching has its centroid in a fixed cell. Ties are broken by a hash.
def centroidX(k: Nat, z: Nat, g: Nat) -> Nat:
    return (ma(g) * (z // 512) + mb(g) * (z % 512) + 96 * k) - (z // 512 + z % 512 + 32 * k * (ma(g) + mb(g)))
def centroidY(k: Nat, z: Nat, g: Nat) -> Nat:
    return (mc(g) * (z // 512) + md(g) * (z % 512) + 96 * k) - (z // 512 + z % 512 + 32 * k * (mc(g) + md(g)))
def centring(k: Nat, z: Nat, g: Nat) -> Nat:
    return g + 16 * (40 - centroidX(k, z, g) // (4 * k)) + 1024 * (40 - centroidY(k, z, g) // (4 * k))
@table(9, 262144)
def candidates(k: Nat, z: Nat) -> Nat:
    @table(ng)
    def cell(g: Nat) -> Nat:
        return centroidX(k, z, g) % (4 * k) * 64 + centroidY(k, z, g) % (4 * k)
    @table(ng)
    def best(g: Nat) -> Nat:
        return 1 - sum(cell(g) - cell(h) for h in range(ng))
    return 0 if sum(best(g) for g in range(ng)) > 4 else sum(0 if best(g) == 0 else centring(k, z, g) * twoTo(16 * sum(best(h) for h in range(g))) for g in range(ng))
def scramble(z: Nat) -> Nat:
    a = (z + 1234567891) % 4294967291
    b = a * a % 4294967279
    e = (b + z // 1048576) % 4294967231
    return (b * e + e * e % 4294967197 * 2) % 144115188075855872 if b < 4294967000 else e * e % 144115188075855872
def hashUnder(c: Nat, k: Nat, x: Nat, y: Nat) -> Nat:
    return 0 if k == 0 else (hashUnder(c, k - 1, x // 256, y // 256) + scramble(movedPair(c, x % 256, y % 256))) % 144115188075855872
@table(65536)
def pairSum(q: Nat) -> Nat:
    return (sx(0, q // 256) + sx(0, q % 256)) * 512 + sy(0, q // 256) + sy(0, q % 256)
def siteSum(k: Nat, x: Nat, y: Nat) -> Nat:
    return 0 if k == 0 else siteSum(k - 1, x // 256, y // 256) + pairSum(x % 256 * 256 + y % 256)
def ranked(c: Nat, k: Nat, x: Nat, y: Nat) -> Nat:
    return hashUnder(c, k, x, y) // 1024 * 65536 + c
def bestListed(i: Nat, w: Nat, k: Nat, x: Nat, y: Nat) -> Nat:
    return 9223372036854775808 if i == 0 else (9223372036854775808 if w == 0 else min(ranked(w % 65536, k, x, y), bestListed(i - 1, w // 65536, k, x, y)))
def bestOfAll(i: Nat, z: Nat, k: Nat, x: Nat, y: Nat) -> Nat:
    return 9223372036854775808 if i == 0 else min(ranked(centring(k, z, i - 1), k, x, y), bestOfAll(i - 1, z, k, x, y))
def standard(k: Nat, x: Nat, y: Nat) -> Nat:
    z = siteSum(k, x, y)
    w = candidates(k, z)
    return (bestOfAll(ng, z, k, x, y) if w == 0 else (w if w < 65536 else bestListed(4, w, k, x, y))) % 65536
def matchingHash(k: Nat, x: Nat, y: Nat) -> Nat:
    return (hashUnder(standard(k, x, y), k, x, y) * 101 + 77777777777777777) % 144115188075855872
def apart(k: Nat, x: Nat, y: Nat, e: Nat, n: Nat, u: Nat, v: Nat) -> Nat:
    return unmatched(standard(k, x, y), e, k, x, y, u, v, k, x, y) if k == n else 1

# ---- Entries of the Gram matrix. A pattern is a shape and two reorderings. An entry's word holds its operators, pattern and a sign. ----
def nPatterns() -> Nat: ...
def patShape(p: Nat) -> Nat: ...
def patA(p: Nat) -> Nat: ...
def patB(p: Nat) -> Nat: ...
@table(nPatterns(), 16)
def patSource(p: Nat, j: Nat) -> Nat:
    s = patShape(p)
    return ro(shA(s), patA(p), j) if j < shA(s) else 8 + sum(ro(shB(s), patB(p), l) if shLab(s, l) == j else 0 for l in range(shB(s)))
@table(nPatterns())
def patHash(p: Nat) -> Nat:
    s = patShape(p)
    return scramble((shA(s) * 16 + shB(s)) * 4294967296 + sum((patSource(p, shLab(s, l)) + 1) * twoTo(4 * ro(shB(s), patB(p), l)) if shLab(s, l) < shA(s) else 0 for l in range(shB(s))))

def patternPass0Digit(i: Nat) -> Nat:
    return patHash(i) // 68719476736 % 128 + 1 if i < nPatterns() else 0
@table(nPatterns() // 8 + 2)
def patternPass0Digits(i: Nat) -> Nat:
    return sum(patternPass0Digit(8 * i + j) * twoTo(8 * j) for j in range(8))

def patternPass0ScanNear(h: Nat, q: Nat, f: Nat) -> Nat:
    return q if f == 0 else (q if byteAt(patternPass0Digits(q), h) < 8 else patternPass0ScanNear(h, q + 1, f - 1))
def patternPass0ScanFar(k: Nat, h: Nat, q: Nat, f: Nat) -> Nat:
    r = patternPass0ScanNear(h, q, min(f, chunk))
    return r if k == 0 else (r if r < q + chunk else patternPass0ScanFar(k - 1, h, q + chunk, f - chunk))
def patternPass0Scan(h: Nat, q: Nat, f: Nat) -> Nat:
    return patternPass0ScanFar(f // 4096, h, q, f)

def patternPass0Found(d: Nat, q: Nat) -> Nat:
    return 8 * q + byteAt(patternPass0Digits(q), d)
def patternPass0Find(e: Nat, j: Nat) -> Nat:
    r = byteAt(patternPass0Digits(j // 8) // twoTo(j % 8 * 8), 129 - e)
    p = j + r if r < 8 else patternPass0Found(129 - e, patternPass0Scan(129 - e, j // 8 + 1, nPatterns() // 8 - j // 8))
    return 0 if e == 0 else (p if p < nPatterns() else patternPass0Find(e - 1, 0))
def patternPass0Next(p: Nat) -> Nat:
    return patternPass0Find(129 - patternPass0Digits(p // 8) // twoTo(p % 8 * 8) % 256, p + 1)
def patternPass0Two(p: Nat) -> Nat:
    return p + 4294967296 * patternPass0Next(p)
@table((nPatterns() + 1) // 2)
def patternPass0Words(i: Nat) -> Nat:
    return patternPass0Two(patternPass0Find(128, 0)) if i == 0 else patternPass0Two(patternPass0Next(patternPass0Words(i - 1) // 4294967296))
def patternPass0(i: Nat) -> Nat:
    return halfOf(patternPass0Words(i // 2), i)

def patternPass1Digit(i: Nat) -> Nat:
    return patHash(patternPass0(i)) // 8796093022208 % 128 + 1 if i < nPatterns() else 0
# Left out here: 28 repetitive lines, which define patternPass1Digits, patternPass1ScanNear, patternPass1ScanFar, patternPass1Scan, patternPass1Found, patternPass1Find, patternPass1Next, patternPass1Two, patternPass1Words, patternPass1.

def patternPass2Digit(i: Nat) -> Nat:
    return patHash(patternPass0(patternPass1(i))) // 1125899906842624 % 128 + 1 if i < nPatterns() else 0
# Left out here: 28 repetitive lines, which define patternPass2Digits, patternPass2ScanNear, patternPass2ScanFar, patternPass2Scan, patternPass2Found, patternPass2Find, patternPass2Next, patternPass2Two, patternPass2Words, patternPass2.

@table(nPatterns())
def patternKeyed(i: Nat) -> Nat:
    j = patternPass0(patternPass1(patternPass2(i)))
    return patHash(j) // 2 % 34359738368 * 536870912 + j
def patternBucketBefore(i: Nat) -> Nat:
    return patHash(patternKeyed(i - 1) % 536870912) // 68719476736 + 1

def patternBucketBisect(h: Nat, q: Nat, f: Nat) -> Nat:
    return q if f <= 1 else (patternBucketBisect(h, q + f // 2, f - f // 2) if patternBucketBefore(q + f // 2) <= h else patternBucketBisect(h, q, f // 2))

@table(2097152 + 1)
def patternBucketStart(b: Nat) -> Nat:
    return patternBucketBisect(b, 0, nPatterns() + 1)

def patternBucketAtBisect(h: Nat, q: Nat, f: Nat) -> Nat:
    return q if f <= 1 else (patternBucketAtBisect(h, q + f // 2, f - f // 2) if patternBucketStart(q + f // 2) <= h else patternBucketAtBisect(h, q, f // 2))

@table(patternBucketStart(2097152) // 16 + 3)
def patternBucketAtCoarse(i: Nat) -> Nat:
    return patternBucketAtBisect(16 * i, 0, 2097152)
def patternBucketAt(i: Nat) -> Nat:
    q = patternBucketAtCoarse(i // 16)
    return patternBucketAtBisect(i, q, patternBucketAtCoarse(i // 16 + 1) + 1 - q)

def patternSameNear(h: Nat, q: Nat, f: Nat) -> Nat:
    return q if f == 0 else (q if patternKeyed(q) // 536870912 == h else patternSameNear(h, q + 1, f - 1))
def patternSameFar(k: Nat, h: Nat, q: Nat, f: Nat) -> Nat:
    r = patternSameNear(h, q, min(f, chunk))
    return r if k == 0 else (r if r < q + chunk else patternSameFar(k - 1, h, q + chunk, f - chunk))
def patternSame(h: Nat, q: Nat, f: Nat) -> Nat:
    return patternSameFar(f // 4096, h, q, f)

def patternAbove(h: Nat, q: Nat) -> Nat:
    k = patternKeyed(q) // 536870912
    return k * 536870912 + q if k >= h else 18446744073709551615
def patternLeast(h: Nat, q: Nat, f: Nat) -> Nat:
    return min(min(patternAbove(h, q), patternAbove(h, q + f // 4)), min(patternAbove(h, q + f // 2), patternAbove(h, q + f - 1))) if f <= 4 else min(patternLeast(h, q, f // 2), patternLeast(h, q + f // 2, f - f // 2))
def patternFollow(i: Nat, p: Nat) -> Nat:
    b = patternBucketAt(i)
    lo = patternBucketStart(b)
    hi = patternBucketStart(b + 1)
    h = patternKeyed(p) // 536870912
    r = hi if i == lo else patternSame(h, p + 1, hi - p - 1)
    return r if r < hi else patternLeast(0 if i == lo else h + 1, lo, hi - lo) % 536870912 + 536870912
def patternFollowTwo(i: Nat, p: Nat) -> Nat:
    a = patternFollow(i, p)
    return a + 4294967296 * patternFollow(i + 1, a % 536870912) if i + 1 < nPatterns() else a
@table((nPatterns() + 1) // 2)
def patternOrder(i: Nat) -> Nat:
    return patternFollowTwo(0, 0) if i == 0 else patternFollowTwo(2 * i, patternOrder(i - 1) // 4294967296 % 536870912)

def patternStartSeekNear(h: Nat, q: Nat, f: Nat) -> Nat:
    return q if f == 0 else (q if halfOf(patternOrder(q // 2), q) >= 536870912 else patternStartSeekNear(h, q + 1, f - 1))
def patternStartSeekFar(k: Nat, h: Nat, q: Nat, f: Nat) -> Nat:
    r = patternStartSeekNear(h, q, min(f, chunk))
    return r if k == 0 else (r if r < q + chunk else patternStartSeekFar(k - 1, h, q + chunk, f - chunk))
def patternStartSeek(h: Nat, q: Nat, f: Nat) -> Nat:
    return patternStartSeekFar(f // 4096, h, q, f)

patternCount = sum(1 if halfOf(patternOrder(q // 2), q) >= 536870912 else 0 for q in range(nPatterns()))
@table(patternCount + 1)
def patternStart(i: Nat) -> Nat:
    return patternStartSeek(0, 0, nPatterns()) if i == 0 else patternStartSeek(0, patternStart(i - 1) + 1, nPatterns() - patternStart(i - 1) - 1)

def patternSize(j: Nat) -> Nat:
    return patternStart(j + 1) - patternStart(j)
def patternItem(j: Nat, i: Nat) -> Nat:
    q = patternStart(j) + i
    return patternKeyed(halfOf(patternOrder(q // 2), q) % 536870912) % 536870912
@table(patternCount)
def patternKey(j: Nat) -> Nat:
    return patHash(patternItem(j, 0)) // 2

def patternKeyBisect(h: Nat, q: Nat, f: Nat) -> Nat:
    return q if f <= 1 else (patternKeyBisect(h, q + f // 2, f - f // 2) if patternKey(q + f // 2) <= h else patternKeyBisect(h, q, f // 2))

@table(4194304 + 1)
def patternGuess(i: Nat) -> Nat:
    return patternKeyBisect(i * 17179869184, 0, patternCount)
def patternWithHash(h: Nat) -> Nat:
    q = patternGuess(h // 34359738368)
    return patternKeyBisect(h // 2, q, patternGuess(h // 34359738368 + 1) + 1 - q)
def patternOf(i: Nat) -> Nat:
    return patternWithHash(patHash(i))

def wordA(w: Nat) -> Nat:
    return w % 65536
def wordB(w: Nat) -> Nat:
    return w // 65536 % 65536
def wordFlip(w: Nat) -> Nat:
    return w // 4294967296 % 2
def wordPattern(w: Nat) -> Nat:
    return w // 8589934592 % 524288
def wordShape(w: Nat) -> Nat:
    return w // 4503599627370496
def wordSite(w: Nat, j: Nat) -> Nat:
    z = patSource(wordPattern(w), j)
    return opSite(wordA(w) * (1 - z // 8) + wordB(w) * (z // 8), z % 8)
def wordNeg(w: Nat) -> Nat:
    return roNeg(shA(wordShape(w)), patA(wordPattern(w))) + roNeg(shB(wordShape(w)), patB(wordPattern(w))) + wordFlip(w)
def wordLen(w: Nat) -> Nat:
    return shLen(wordShape(w))
def wordTerm(w: Nat, t: Nat) -> Nat:
    return shOff(wordShape(w)) + t
def wordCoef(w: Nat, t: Nat) -> Nat:
    return tC(wordTerm(w, t)) if wordFlip(w) % 2 == 0 else 2048 - tC(wordTerm(w, t))
def firsts(w: Nat, t: Nat, k: Nat) -> Nat:
    return 0 if k == 0 else firsts(w, t, k - 1) * 256 + wordSite(w, tP(t, k - 1))
def seconds(w: Nat, t: Nat, k: Nat) -> Nat:
    return 0 if k == 0 else seconds(w, t, k - 1) * 256 + wordSite(w, tQ(t, k - 1))
def termK(w: Nat, t: Nat) -> Nat:
    return tK(wordTerm(w, t))
def termX(w: Nat, t: Nat) -> Nat:
    return firsts(w, wordTerm(w, t), termK(w, t))
def termY(w: Nat, t: Nat) -> Nat:
    return seconds(w, wordTerm(w, t), termK(w, t))
def termHash(w: Nat, t: Nat) -> Nat:
    z = wordTerm(w, t)
    k = tK(z)
    return matchingHash(k, firsts(w, z, k), seconds(w, z, k))
def termApart(w: Nat, t: Nat, e: Nat, n: Nat, u: Nat, v: Nat) -> Nat:
    z = wordTerm(w, t)
    k = tK(z)
    return apart(k, firsts(w, z, k), seconds(w, z, k), e, n, u, v)

@table(nOps() + 1)
def entryOff(i: Nat) -> Nat:
    return 0 if i == 0 else entryOff(i - 1) + i * ng

def entryRowBisect(h: Nat, q: Nat, f: Nat) -> Nat:
    return q if f <= 1 else (entryRowBisect(h, q + f // 2, f - f // 2) if entryOff(q + f // 2) <= h else entryRowBisect(h, q, f // 2))

@table(entryOff(nOps()) // 16 + 3)
def entryRowCoarse(i: Nat) -> Nat:
    return entryRowBisect(16 * i, 0, nOps())
def entryRow(i: Nat) -> Nat:
    q = entryRowCoarse(i // 16)
    return entryRowBisect(i, q, entryRowCoarse(i // 16 + 1) + 1 - q)

nEntries = entryOff(nOps())
@table(nOps(), 256)
def placeIn(a: Nat, u: Nat) -> Nat:
    return sum(l + 1 if opHome(a, l) == u else 0 for l in range(opDeg(a)))
def plainWord(e: Nat) -> Nat:
    a = entryRow(e)
    x = e - entryOff(a)
    d = opDeg(x // ng)
    p = patternItem(patternWithHash(scramble((opDeg(a) * 16 + d) * 4294967296 + sum(placeIn(a, opSite(x, l)) * twoTo(4 * l) for l in range(d)))), 0)
    return a * ng + x * 65536 + p * 8589934592 + patShape(p) * 4503599627370496
# The lowest bit of an entry's hash is its sign. The rest is the same for entries with the same terms up to that sign.
@table(nEntries)
def entryHash(e: Nat) -> Nat:
    w = plainWord(e)
    n = wordLen(w)
    @table(n)
    def hashes(t: Nat) -> Nat:
        return termHash(w, t)
    def mixed(h: Nat, c: Nat) -> Nat:
        return scramble(h + c * 998244353) % 36028797018963968
    a = sum(mixed(hashes(t), wordCoef(w, t)) for t in range(n))
    b = sum(mixed(hashes(t), 2048 - wordCoef(w, t)) for t in range(n))
    return scramble(e // 4096) if n == 0 else (min(a, b) % 72057594037927936 * 3 + max(a, b) % 72057594037927936 * 29) % 72057594037927936 * 2 + (0 if a <= b else 1)
@table(nEntries)
def entryWord(e: Nat) -> Nat:
    return plainWord(e) + entryHash(e) % 2 * 4294967296
def entryErrors(w: Nat, a: Nat, x: Nat) -> Nat:
    s = wordShape(w)
    ia = patA(wordPattern(w))
    ib = patB(wordPattern(w))
    @table(shN(s))
    def site(j: Nat) -> Nat:
        return wordSite(w, j)
    return ((0 if s < nShapes() and opDeg(a) == shA(s) and opDeg(x // ng) == shB(s) and shA(s) < 9 and shB(s) < 9 and ia < nRo(shA(s)) and ib < nRo(shB(s)) else 1)
        + sum(0 if opSite(a * ng, ro(shA(s), ia, l)) == site(l) else 1 for l in range(shA(s)))
        + sum(0 if opSite(x, ro(shB(s), ib, l)) == site(shLab(s, l)) else 1 for l in range(shB(s)))
        + sum(0 if site(i) != site(j) else 1 for j in range(shN(s)) for i in range(j)))
assert entryOff(0) == 0 and all(entryOff(a + 1) == entryOff(a) + (a + 1) * ng and all(entryErrors(entryWord(entryOff(a) + x), a, x) == 0 for x in range((a + 1) * ng)) for a in range(nOps()))

# ---- Classes of entries that have the same terms, up to symmetry and a sign. ----

def classPass0Digit(i: Nat) -> Nat:
    return entryHash(i) // 68719476736 % 128 + 1 if i < nEntries else 0
@table(nEntries // 8 + 2)
def classPass0Digits(i: Nat) -> Nat:
    return sum(classPass0Digit(8 * i + j) * twoTo(8 * j) for j in range(8))

def classPass0ScanNear(h: Nat, q: Nat, f: Nat) -> Nat:
    return q if f == 0 else (q if byteAt(classPass0Digits(q), h) < 8 else classPass0ScanNear(h, q + 1, f - 1))
def classPass0ScanFar(k: Nat, h: Nat, q: Nat, f: Nat) -> Nat:
    r = classPass0ScanNear(h, q, min(f, chunk))
    return r if k == 0 else (r if r < q + chunk else classPass0ScanFar(k - 1, h, q + chunk, f - chunk))
def classPass0Scan(h: Nat, q: Nat, f: Nat) -> Nat:
    return classPass0ScanFar(f // 4096, h, q, f)

def classPass0Found(d: Nat, q: Nat) -> Nat:
    return 8 * q + byteAt(classPass0Digits(q), d)
def classPass0Find(e: Nat, j: Nat) -> Nat:
    r = byteAt(classPass0Digits(j // 8) // twoTo(j % 8 * 8), 129 - e)
    p = j + r if r < 8 else classPass0Found(129 - e, classPass0Scan(129 - e, j // 8 + 1, nEntries // 8 - j // 8))
    return 0 if e == 0 else (p if p < nEntries else classPass0Find(e - 1, 0))
def classPass0Next(p: Nat) -> Nat:
    return classPass0Find(129 - classPass0Digits(p // 8) // twoTo(p % 8 * 8) % 256, p + 1)
def classPass0Two(p: Nat) -> Nat:
    return p + 4294967296 * classPass0Next(p)
@table((nEntries + 1) // 2)
def classPass0Words(i: Nat) -> Nat:
    return classPass0Two(classPass0Find(128, 0)) if i == 0 else classPass0Two(classPass0Next(classPass0Words(i - 1) // 4294967296))
def classPass0(i: Nat) -> Nat:
    return halfOf(classPass0Words(i // 2), i)

def classPass1Digit(i: Nat) -> Nat:
    return entryHash(classPass0(i)) // 8796093022208 % 128 + 1 if i < nEntries else 0
@table(nEntries // 8 + 2)
def classPass1Digits(i: Nat) -> Nat:
    return sum(classPass1Digit(8 * i + j) * twoTo(8 * j) for j in range(8))

def classPass1ScanNear(h: Nat, q: Nat, f: Nat) -> Nat:
    return q if f == 0 else (q if byteAt(classPass1Digits(q), h) < 8 else classPass1ScanNear(h, q + 1, f - 1))
def classPass1ScanFar(k: Nat, h: Nat, q: Nat, f: Nat) -> Nat:
    r = classPass1ScanNear(h, q, min(f, chunk))
    return r if k == 0 else (r if r < q + chunk else classPass1ScanFar(k - 1, h, q + chunk, f - chunk))
def classPass1Scan(h: Nat, q: Nat, f: Nat) -> Nat:
    return classPass1ScanFar(f // 4096, h, q, f)

def classPass1Found(d: Nat, q: Nat) -> Nat:
    return 8 * q + byteAt(classPass1Digits(q), d)
def classPass1Find(e: Nat, j: Nat) -> Nat:
    r = byteAt(classPass1Digits(j // 8) // twoTo(j % 8 * 8), 129 - e)
    p = j + r if r < 8 else classPass1Found(129 - e, classPass1Scan(129 - e, j // 8 + 1, nEntries // 8 - j // 8))
    return 0 if e == 0 else (p if p < nEntries else classPass1Find(e - 1, 0))
def classPass1Next(p: Nat) -> Nat:
    return classPass1Find(129 - classPass1Digits(p // 8) // twoTo(p % 8 * 8) % 256, p + 1)
def classPass1Two(p: Nat) -> Nat:
    return p + 4294967296 * classPass1Next(p)
@table((nEntries + 1) // 2)
def classPass1Words(i: Nat) -> Nat:
    return classPass1Two(classPass1Find(128, 0)) if i == 0 else classPass1Two(classPass1Next(classPass1Words(i - 1) // 4294967296))
def classPass1(i: Nat) -> Nat:
    return halfOf(classPass1Words(i // 2), i)

def classPass2Digit(i: Nat) -> Nat:
    return entryHash(classPass0(classPass1(i))) // 1125899906842624 % 128 + 1 if i < nEntries else 0
@table(nEntries // 8 + 2)
def classPass2Digits(i: Nat) -> Nat:
    return sum(classPass2Digit(8 * i + j) * twoTo(8 * j) for j in range(8))

def classPass2ScanNear(h: Nat, q: Nat, f: Nat) -> Nat:
    return q if f == 0 else (q if byteAt(classPass2Digits(q), h) < 8 else classPass2ScanNear(h, q + 1, f - 1))
def classPass2ScanFar(k: Nat, h: Nat, q: Nat, f: Nat) -> Nat:
    r = classPass2ScanNear(h, q, min(f, chunk))
    return r if k == 0 else (r if r < q + chunk else classPass2ScanFar(k - 1, h, q + chunk, f - chunk))
def classPass2Scan(h: Nat, q: Nat, f: Nat) -> Nat:
    return classPass2ScanFar(f // 4096, h, q, f)

def classPass2Found(d: Nat, q: Nat) -> Nat:
    return 8 * q + byteAt(classPass2Digits(q), d)
def classPass2Find(e: Nat, j: Nat) -> Nat:
    r = byteAt(classPass2Digits(j // 8) // twoTo(j % 8 * 8), 129 - e)
    p = j + r if r < 8 else classPass2Found(129 - e, classPass2Scan(129 - e, j // 8 + 1, nEntries // 8 - j // 8))
    return 0 if e == 0 else (p if p < nEntries else classPass2Find(e - 1, 0))
def classPass2Next(p: Nat) -> Nat:
    return classPass2Find(129 - classPass2Digits(p // 8) // twoTo(p % 8 * 8) % 256, p + 1)
def classPass2Two(p: Nat) -> Nat:
    return p + 4294967296 * classPass2Next(p)
@table((nEntries + 1) // 2)
def classPass2Words(i: Nat) -> Nat:
    return classPass2Two(classPass2Find(128, 0)) if i == 0 else classPass2Two(classPass2Next(classPass2Words(i - 1) // 4294967296))
def classPass2(i: Nat) -> Nat:
    return halfOf(classPass2Words(i // 2), i)

@table(nEntries)
def classKeyed(i: Nat) -> Nat:
    j = classPass0(classPass1(classPass2(i)))
    return entryHash(j) // 2 % 34359738368 * 536870912 + j
def classBucketBefore(i: Nat) -> Nat:
    return entryHash(classKeyed(i - 1) % 536870912) // 68719476736 + 1

def classBucketBisect(h: Nat, q: Nat, f: Nat) -> Nat:
    return q if f <= 1 else (classBucketBisect(h, q + f // 2, f - f // 2) if classBucketBefore(q + f // 2) <= h else classBucketBisect(h, q, f // 2))

@table(2097152 + 1)
def classBucketStart(b: Nat) -> Nat:
    return classBucketBisect(b, 0, nEntries + 1)

def classBucketAtBisect(h: Nat, q: Nat, f: Nat) -> Nat:
    return q if f <= 1 else (classBucketAtBisect(h, q + f // 2, f - f // 2) if classBucketStart(q + f // 2) <= h else classBucketAtBisect(h, q, f // 2))

@table(classBucketStart(2097152) // 16 + 3)
def classBucketAtCoarse(i: Nat) -> Nat:
    return classBucketAtBisect(16 * i, 0, 2097152)
def classBucketAt(i: Nat) -> Nat:
    q = classBucketAtCoarse(i // 16)
    return classBucketAtBisect(i, q, classBucketAtCoarse(i // 16 + 1) + 1 - q)

def classSameNear(h: Nat, q: Nat, f: Nat) -> Nat:
    return q if f == 0 else (q if classKeyed(q) // 536870912 == h else classSameNear(h, q + 1, f - 1))
def classSameFar(k: Nat, h: Nat, q: Nat, f: Nat) -> Nat:
    r = classSameNear(h, q, min(f, chunk))
    return r if k == 0 else (r if r < q + chunk else classSameFar(k - 1, h, q + chunk, f - chunk))
def classSame(h: Nat, q: Nat, f: Nat) -> Nat:
    return classSameFar(f // 4096, h, q, f)

def classAbove(h: Nat, q: Nat) -> Nat:
    k = classKeyed(q) // 536870912
    return k * 536870912 + q if k >= h else 18446744073709551615
def classLeast(h: Nat, q: Nat, f: Nat) -> Nat:
    return min(min(classAbove(h, q), classAbove(h, q + f // 4)), min(classAbove(h, q + f // 2), classAbove(h, q + f - 1))) if f <= 4 else min(classLeast(h, q, f // 2), classLeast(h, q + f // 2, f - f // 2))
def classFollow(i: Nat, p: Nat) -> Nat:
    b = classBucketAt(i)
    lo = classBucketStart(b)
    hi = classBucketStart(b + 1)
    h = classKeyed(p) // 536870912
    r = hi if i == lo else classSame(h, p + 1, hi - p - 1)
    return r if r < hi else classLeast(0 if i == lo else h + 1, lo, hi - lo) % 536870912 + 536870912
def classFollowTwo(i: Nat, p: Nat) -> Nat:
    a = classFollow(i, p)
    return a + 4294967296 * classFollow(i + 1, a % 536870912) if i + 1 < nEntries else a
@table((nEntries + 1) // 2)
def classOrder(i: Nat) -> Nat:
    return classFollowTwo(0, 0) if i == 0 else classFollowTwo(2 * i, classOrder(i - 1) // 4294967296 % 536870912)

def classStartSeekNear(h: Nat, q: Nat, f: Nat) -> Nat:
    return q if f == 0 else (q if halfOf(classOrder(q // 2), q) >= 536870912 else classStartSeekNear(h, q + 1, f - 1))
def classStartSeekFar(k: Nat, h: Nat, q: Nat, f: Nat) -> Nat:
    r = classStartSeekNear(h, q, min(f, chunk))
    return r if k == 0 else (r if r < q + chunk else classStartSeekFar(k - 1, h, q + chunk, f - chunk))
def classStartSeek(h: Nat, q: Nat, f: Nat) -> Nat:
    return classStartSeekFar(f // 4096, h, q, f)

classCount = sum(1 if halfOf(classOrder(q // 2), q) >= 536870912 else 0 for q in range(nEntries))
@table(classCount + 1)
def classStart(i: Nat) -> Nat:
    return classStartSeek(0, 0, nEntries) if i == 0 else classStartSeek(0, classStart(i - 1) + 1, nEntries - classStart(i - 1) - 1)

def classSize(j: Nat) -> Nat:
    return classStart(j + 1) - classStart(j)
def classItem(j: Nat, i: Nat) -> Nat:
    q = classStart(j) + i
    return classKeyed(halfOf(classOrder(q // 2), q) % 536870912) % 536870912
@table(classCount)
def classKey(j: Nat) -> Nat:
    return entryHash(classItem(j, 0)) // 2

def classKeyBisect(h: Nat, q: Nat, f: Nat) -> Nat:
    return q if f <= 1 else (classKeyBisect(h, q + f // 2, f - f // 2) if classKey(q + f // 2) <= h else classKeyBisect(h, q, f // 2))

@table(4194304 + 1)
def classGuess(i: Nat) -> Nat:
    return classKeyBisect(i * 17179869184, 0, classCount)
def classWithHash(h: Nat) -> Nat:
    q = classGuess(h // 34359738368)
    return classKeyBisect(h // 2, q, classGuess(h // 34359738368 + 1) + 1 - q)
def classOf(i: Nat) -> Nat:
    return classWithHash(entryHash(i))

@table(classCount)
def classWord(c: Nat) -> Nat:
    return entryWord(classItem(c, 0))
def classErrors(c: Nat) -> Nat:
    v = classWord(c)
    n = wordLen(v)
    @table(n)
    def xs(t: Nat) -> Nat:
        return termX(v, t)
    @table(n)
    def ys(t: Nat) -> Nat:
        return termY(v, t)
    @table(n)
    def cs(t: Nat) -> Nat:
        return standard(termK(v, t), xs(t), ys(t))
    @table(n)
    def keys(t: Nat) -> Nat:
        return matchingHash(termK(v, t), xs(t), ys(t)) + wordCoef(v, t)
    def errors(w: Nat) -> Nat:
        @table(n)
        def mine(t: Nat) -> Nat:
            return termHash(w, t) + wordCoef(w, t)
        @table(n)
        def partner(t: Nat) -> Nat:
            h = mine(t)
            z = sum(1048576 + u if keys(u) == h else 0 for u in range(n))
            return z - 1048576 if z < 2097152 else sum(u if keys(u) == h and sum(1 if keys(j) == h else 0 for j in range(u)) == sum(1 if mine(j) == h else 0 for j in range(t)) else 0 for u in range(n))
        def check(t: Nat, u: Nat) -> Nat:
            return (0 if u < n and wordCoef(w, t) == wordCoef(v, u) else 1) + sum(0 if partner(j) != u else 1 for j in range(t)) + termApart(w, t, cs(u), termK(v, u), xs(u), ys(u))
        return (0 if wordLen(w) == n else 1) + sum(check(t, partner(t)) for t in range(n))
    return sum(errors(entryWord(classItem(c, i + 1))) for i in range(classSize(c) - 1))
assert sum(classSize(c) for c in range(classCount)) == nEntries and all(classItem(c, i) < nEntries and classOf(classItem(c, i)) == c and (i == 0 or classItem(c, i - 1) < classItem(c, i)) for c in range(classCount) for i in range(classSize(c)))
assert all(classSize(c) == 1 or classErrors(c) == 0 for c in range(classCount))

# ---- Items are the terms of all the classes. Those that are the same up to symmetry share a moment. ----

@table(classCount + 1)
def classOff(i: Nat) -> Nat:
    return 0 if i == 0 else classOff(i - 1) + wordLen(classWord(i - 1))

def itemClassBisect(h: Nat, q: Nat, f: Nat) -> Nat:
    return q if f <= 1 else (itemClassBisect(h, q + f // 2, f - f // 2) if classOff(q + f // 2) <= h else itemClassBisect(h, q, f // 2))

@table(classOff(classCount) // 16 + 3)
def itemClassCoarse(i: Nat) -> Nat:
    return itemClassBisect(16 * i, 0, classCount)
def itemClass(i: Nat) -> Nat:
    q = itemClassCoarse(i // 16)
    return itemClassBisect(i, q, itemClassCoarse(i // 16 + 1) + 1 - q)

nItems = classOff(classCount)
assert classOff(0) == 0 and all(classOff(c + 1) == classOff(c) + wordLen(classWord(c)) and all(itemClass(classOff(c) + t) == c for t in range(wordLen(classWord(c)))) for c in range(classCount))
def itemCoef(i: Nat) -> Nat:
    c = itemClass(i)
    return wordCoef(classWord(c), i - classOff(c))
@table(nItems)
def itemHash(i: Nat) -> Nat:
    c = itemClass(i)
    return termHash(classWord(c), i - classOff(c))

def momentPass0Digit(i: Nat) -> Nat:
    return itemHash(i) // 68719476736 % 128 + 1 if i < nItems else 0
@table(nItems // 8 + 2)
def momentPass0Digits(i: Nat) -> Nat:
    return sum(momentPass0Digit(8 * i + j) * twoTo(8 * j) for j in range(8))

def momentPass0ScanNear(h: Nat, q: Nat, f: Nat) -> Nat:
    return q if f == 0 else (q if byteAt(momentPass0Digits(q), h) < 8 else momentPass0ScanNear(h, q + 1, f - 1))
def momentPass0ScanFar(k: Nat, h: Nat, q: Nat, f: Nat) -> Nat:
    r = momentPass0ScanNear(h, q, min(f, chunk))
    return r if k == 0 else (r if r < q + chunk else momentPass0ScanFar(k - 1, h, q + chunk, f - chunk))
def momentPass0Scan(h: Nat, q: Nat, f: Nat) -> Nat:
    return momentPass0ScanFar(f // 4096, h, q, f)

def momentPass0Found(d: Nat, q: Nat) -> Nat:
    return 8 * q + byteAt(momentPass0Digits(q), d)
def momentPass0Find(e: Nat, j: Nat) -> Nat:
    r = byteAt(momentPass0Digits(j // 8) // twoTo(j % 8 * 8), 129 - e)
    p = j + r if r < 8 else momentPass0Found(129 - e, momentPass0Scan(129 - e, j // 8 + 1, nItems // 8 - j // 8))
    return 0 if e == 0 else (p if p < nItems else momentPass0Find(e - 1, 0))
def momentPass0Next(p: Nat) -> Nat:
    return momentPass0Find(129 - momentPass0Digits(p // 8) // twoTo(p % 8 * 8) % 256, p + 1)
def momentPass0Two(p: Nat) -> Nat:
    return p + 4294967296 * momentPass0Next(p)
@table((nItems + 1) // 2)
def momentPass0Words(i: Nat) -> Nat:
    return momentPass0Two(momentPass0Find(128, 0)) if i == 0 else momentPass0Two(momentPass0Next(momentPass0Words(i - 1) // 4294967296))
def momentPass0(i: Nat) -> Nat:
    return halfOf(momentPass0Words(i // 2), i)

def momentPass1Digit(i: Nat) -> Nat:
    return itemHash(momentPass0(i)) // 8796093022208 % 128 + 1 if i < nItems else 0
# Left out here: 28 repetitive lines, which define momentPass1Digits, momentPass1ScanNear, momentPass1ScanFar, momentPass1Scan, momentPass1Found, momentPass1Find, momentPass1Next, momentPass1Two, momentPass1Words, momentPass1.

def momentPass2Digit(i: Nat) -> Nat:
    return itemHash(momentPass0(momentPass1(i))) // 1125899906842624 % 128 + 1 if i < nItems else 0
# Left out here: 28 repetitive lines, which define momentPass2Digits, momentPass2ScanNear, momentPass2ScanFar, momentPass2Scan, momentPass2Found, momentPass2Find, momentPass2Next, momentPass2Two, momentPass2Words, momentPass2.

@table(nItems)
def momentKeyed(i: Nat) -> Nat:
    j = momentPass0(momentPass1(momentPass2(i)))
    return itemHash(j) // 2 % 34359738368 * 536870912 + j
def momentBucketBefore(i: Nat) -> Nat:
    return itemHash(momentKeyed(i - 1) % 536870912) // 68719476736 + 1

def momentBucketBisect(h: Nat, q: Nat, f: Nat) -> Nat:
    return q if f <= 1 else (momentBucketBisect(h, q + f // 2, f - f // 2) if momentBucketBefore(q + f // 2) <= h else momentBucketBisect(h, q, f // 2))

@table(2097152 + 1)
def momentBucketStart(b: Nat) -> Nat:
    return momentBucketBisect(b, 0, nItems + 1)

def momentBucketAtBisect(h: Nat, q: Nat, f: Nat) -> Nat:
    return q if f <= 1 else (momentBucketAtBisect(h, q + f // 2, f - f // 2) if momentBucketStart(q + f // 2) <= h else momentBucketAtBisect(h, q, f // 2))

@table(momentBucketStart(2097152) // 16 + 3)
def momentBucketAtCoarse(i: Nat) -> Nat:
    return momentBucketAtBisect(16 * i, 0, 2097152)
def momentBucketAt(i: Nat) -> Nat:
    q = momentBucketAtCoarse(i // 16)
    return momentBucketAtBisect(i, q, momentBucketAtCoarse(i // 16 + 1) + 1 - q)

def momentSameNear(h: Nat, q: Nat, f: Nat) -> Nat:
    return q if f == 0 else (q if momentKeyed(q) // 536870912 == h else momentSameNear(h, q + 1, f - 1))
def momentSameFar(k: Nat, h: Nat, q: Nat, f: Nat) -> Nat:
    r = momentSameNear(h, q, min(f, chunk))
    return r if k == 0 else (r if r < q + chunk else momentSameFar(k - 1, h, q + chunk, f - chunk))
def momentSame(h: Nat, q: Nat, f: Nat) -> Nat:
    return momentSameFar(f // 4096, h, q, f)

def momentAbove(h: Nat, q: Nat) -> Nat:
    k = momentKeyed(q) // 536870912
    return k * 536870912 + q if k >= h else 18446744073709551615
def momentLeast(h: Nat, q: Nat, f: Nat) -> Nat:
    return min(min(momentAbove(h, q), momentAbove(h, q + f // 4)), min(momentAbove(h, q + f // 2), momentAbove(h, q + f - 1))) if f <= 4 else min(momentLeast(h, q, f // 2), momentLeast(h, q + f // 2, f - f // 2))
def momentFollow(i: Nat, p: Nat) -> Nat:
    b = momentBucketAt(i)
    lo = momentBucketStart(b)
    hi = momentBucketStart(b + 1)
    h = momentKeyed(p) // 536870912
    r = hi if i == lo else momentSame(h, p + 1, hi - p - 1)
    return r if r < hi else momentLeast(0 if i == lo else h + 1, lo, hi - lo) % 536870912 + 536870912
def momentFollowTwo(i: Nat, p: Nat) -> Nat:
    a = momentFollow(i, p)
    return a + 4294967296 * momentFollow(i + 1, a % 536870912) if i + 1 < nItems else a
@table((nItems + 1) // 2)
def momentOrder(i: Nat) -> Nat:
    return momentFollowTwo(0, 0) if i == 0 else momentFollowTwo(2 * i, momentOrder(i - 1) // 4294967296 % 536870912)

def momentStartSeekNear(h: Nat, q: Nat, f: Nat) -> Nat:
    return q if f == 0 else (q if halfOf(momentOrder(q // 2), q) >= 536870912 else momentStartSeekNear(h, q + 1, f - 1))
def momentStartSeekFar(k: Nat, h: Nat, q: Nat, f: Nat) -> Nat:
    r = momentStartSeekNear(h, q, min(f, chunk))
    return r if k == 0 else (r if r < q + chunk else momentStartSeekFar(k - 1, h, q + chunk, f - chunk))
def momentStartSeek(h: Nat, q: Nat, f: Nat) -> Nat:
    return momentStartSeekFar(f // 4096, h, q, f)

momentCount = sum(1 if halfOf(momentOrder(q // 2), q) >= 536870912 else 0 for q in range(nItems))
@table(momentCount + 1)
def momentStart(i: Nat) -> Nat:
    return momentStartSeek(0, 0, nItems) if i == 0 else momentStartSeek(0, momentStart(i - 1) + 1, nItems - momentStart(i - 1) - 1)

def momentSize(j: Nat) -> Nat:
    return momentStart(j + 1) - momentStart(j)
def momentItem(j: Nat, i: Nat) -> Nat:
    q = momentStart(j) + i
    return momentKeyed(halfOf(momentOrder(q // 2), q) % 536870912) % 536870912
@table(momentCount)
def momentKey(j: Nat) -> Nat:
    return itemHash(momentItem(j, 0)) // 2

def momentKeyBisect(h: Nat, q: Nat, f: Nat) -> Nat:
    return q if f <= 1 else (momentKeyBisect(h, q + f // 2, f - f // 2) if momentKey(q + f // 2) <= h else momentKeyBisect(h, q, f // 2))

@table(4194304 + 1)
def momentGuess(i: Nat) -> Nat:
    return momentKeyBisect(i * 17179869184, 0, momentCount)
def momentWithHash(h: Nat) -> Nat:
    q = momentGuess(h // 34359738368)
    return momentKeyBisect(h // 2, q, momentGuess(h // 34359738368 + 1) + 1 - q)
def momentOf(i: Nat) -> Nat:
    return momentWithHash(itemHash(i))

def momentWord(j: Nat) -> Nat:
    return classWord(itemClass(momentItem(j, 0)))
def momentTerm(j: Nat) -> Nat:
    i = momentItem(j, 0)
    return i - classOff(itemClass(i))
def momentErrors(j: Nat) -> Nat:
    w = momentWord(j)
    t = momentTerm(j)
    k = termK(w, t)
    x = termX(w, t)
    y = termY(w, t)
    e = standard(k, x, y)
    def errors(z: Nat) -> Nat:
        c = itemClass(z)
        return termApart(classWord(c), z - classOff(c), e, k, x, y)
    return sum(errors(momentItem(j, i)) for i in range(momentSize(j)))
assert sum(momentSize(j) for j in range(momentCount)) == nItems and all(momentItem(j, i) < nItems and momentOf(momentItem(j, i)) == j and (i == 0 or momentItem(j, i - 1) < momentItem(j, i)) for j in range(momentCount) for i in range(momentSize(j)))
assert all(momentErrors(j) == 0 for j in range(momentCount))

# ---- The three kinds of bond in the Hamiltonian: sites 0 and 1, 1 and 2, and 2 and 0. ----
@table(3)
def bondMoment(b: Nat) -> Nat:
    return momentWithHash(matchingHash(1, b, (b + 1) % 3))
unitMoment = momentWithHash(matchingHash(0, 0, 0))
assert sx(0, 0) == 16 and sy(0, 0) == 15 and sx(0, 1) == 17 and sy(0, 1) == 15 and sx(0, 2) == 17 and sy(0, 2) == 16
assert all(bondMoment(b) < momentCount and termApart(momentWord(bondMoment(b)), momentTerm(bondMoment(b)), standard(1, b, (b + 1) % 3), 1, b, (b + 1) % 3) == 0 for b in range(3))

# ---- The certificate: a rounded factor V of each symmetry block, compressed with asymmetric numeral systems. ----
def nIrreps() -> Nat: ...
def irDim(r: Nat) -> Nat: ...
def partOff(k: Nat) -> Nat: ...
def nColumns() -> Nat: ...
def columnPart(c: Nat) -> Nat: ...
def columnStep(c: Nat) -> Nat: ...
def columnBand(c: Nat) -> Nat: ...
def columnSpread(c: Nat) -> Nat: ...
def rowSpread(k: Nat, b: Nat, a: Nat) -> Nat: ...
def spreadOf(z: Nat) -> Nat: ...
def normalCurve(i: Nat) -> Nat: ...
def stream(i: Nat) -> Nat: ...
def spreadAt(i: Nat) -> Nat:
    c = i % nColumns()
    return spreadOf(columnSpread(c) + rowSpread(columnPart(c), columnBand(c), i // nColumns()))
def reach(s: Nat) -> Nat:
    return 6 * s // 256 + 2
def cumulative(s: Nat, v: Nat) -> Nat:
    z = min(4194304 + v * 134217728 // s - (2 * reach(s) + 1) * 67108864 // s, 8388608)
    return (normalCurve(z // 32768) * (32768 - z % 32768) + normalCurve(z // 32768 + 1) * (z % 32768)) * (1048576 - 32 * reach(s) - 16) // 549755813888 + 16 * v
def symbolAt(s: Nat, h: Nat, q: Nat, f: Nat) -> Nat:
    return q if f <= 1 else (symbolAt(s, h, q + f // 2, f - f // 2) if cumulative(s, q + f // 2) <= h else symbolAt(s, h, q, f // 2))
def advance(s: Nat, w: Nat) -> Nat:
    v = symbolAt(s, w % 1048576, 0, 2 * reach(s) + 1)
    x = (cumulative(s, v + 1) - cumulative(s, v)) * (w % 1099511627776 // 1048576) + w % 1048576 - cumulative(s, v)
    return w // 1099511627776 * 1099511627776 + (x if x >= 16777216 else 1099511627776 + x * 65536 + stream(w // 1099511627776))
@table(nOps() * nColumns())
def decoder(i: Nat) -> Nat:
    return 3 * 1099511627776 + stream(0) * 4294967296 + stream(1) * 65536 + stream(2) if i == 0 else advance(spreadAt(i - 1), decoder(i - 1))
def nOutliers() -> Nat: ...
def outlierAt(i: Nat) -> Nat: ...
def outlier(i: Nat) -> Nat: ...

def outlierBisect(h: Nat, q: Nat, f: Nat) -> Nat:
    return q if f <= 1 else (outlierBisect(h, q + f // 2, f - f // 2) if outlierAt(q + f // 2) <= h else outlierBisect(h, q, f // 2))

@table(nOps() * nColumns())
def innovation(i: Nat) -> Nat:
    s = spreadAt(i)
    z = outlierBisect(i, 0, nOutliers())
    return outlier(z) if outlierAt(z) == i else 1073741824 + symbolAt(s, decoder(i) % 1048576, 0, 2 * reach(s) + 1) - reach(s)
# Each operator's row is stored as its difference from a combination of images of earlier rows.
def nGuides() -> Nat: ...
def guideOp(a: Nat, n: Nat) -> Nat: ...
def guideTurn(a: Nat, n: Nat) -> Nat: ...
def guideWeight(b: Nat, n: Nat, a: Nat) -> Nat: ...
def columnGroup(c: Nat) -> Nat: ...
def columnMate(c: Nat, z: Nat) -> Nat: ...
def representation(k: Nat, g: Nat, z: Nat) -> Nat: ...
@table(nOps(), 5, 8, 2 * nGuides())
def guideCoef(a: Nat, b: Nat, k: Nat, z: Nat) -> Nat:
    x = guideWeight(b, z // 2, a)
    y = representation(k, guideTurn(a, z // 2), z % 2)
    return x * y + 65536 + 32768 - 256 * x - 128 * y
def guidePart(x: Nat, y: Nat) -> Nat:
    return x * y + 70368744177664 + 17592186044416 - 65536 * y - 1073741824 * x
# The loops are short so that they don't each start threads.
@table(nOps(), nColumns())
def rounded(a: Nat, c: Nat) -> Nat:
    b = columnGroup(c)
    k = columnPart(c)
    return innovation(c) if a == 0 else innovation(a * nColumns() + c) + (sum(guidePart(guideCoef(a, b, k, 8 * i + 2 * j + z), rounded(a - 1 - guideOp(a, 4 * i + j), columnMate(c, z))) for i in range(nGuides() // 4) for j in range(4) for z in range(2)) + 8192) // 16384 - nGuides() * 2147483648
def factorEntry(i: Nat) -> Nat:
    step = columnStep(i % nColumns())
    return 33554432 + rounded(i // nColumns(), i % nColumns()) * step - 1073741824 * step

@table((nOps() * nColumns() + 1) // 2)
def factorWords(i: Nat) -> Nat:
    return factorEntry(2 * i) + 4294967296 * factorEntry(min(2 * i + 1, nOps() * nColumns() - 1))
def factor(i: Nat) -> Nat:
    return halfOf(factorWords(i // 2), i)

def dotTwo(x: Nat, y: Nat) -> Nat:
    return x % 67108864 * (y % 67108864) + x // 4294967296 % 67108864 * (y // 4294967296 % 67108864)
@table(8, nOps())
def factorSum(k: Nat, a: Nat) -> Nat:
    return sum(factor(a * nColumns() + partOff(k) + j) for j in range(partOff(k + 1) - partOff(k)))
def leftPart(q: Nat) -> Nat: ...
def rightPart(q: Nat) -> Nat: ...
def fourierSize(q: Nat, g: Nat) -> Nat: ...
def fourierNeg(q: Nat, g: Nat) -> Nat: ...
def opScale(a: Nat) -> Nat: ...
def opWeight(a: Nat) -> Nat: ...
def gain() -> Nat: ...
def margin(q: Nat) -> Nat: ...
@table(ng, nEntries // ng)
def blockEntry(q: Nat, z: Nat) -> Nat:
    a = entryRow(z * ng)
    b = z - entryOff(a) // ng
    n = partOff(leftPart(q) + 1) - partOff(leftPart(q))
    x = (partOff(leftPart(q)) + a * nColumns()) // 2
    y = (partOff(rightPart(q)) + b * nColumns()) // 2
    return rescale(4611686018427387904 + sum(dotTwo(factorWords(x + j), factorWords(y + j)) for j in range(n // 2)) + n * 1125899906842624 - (factorSum(leftPart(q), a) + factorSum(rightPart(q), b)) * 33554432, gain(), 65536) + (margin(q) if a == b else 0)
@table(nEntries)
def roughGram(e: Nat) -> Nat:
    a = entryRow(e)
    b = (e - entryOff(a)) // ng
    z = 4611686018427387904 + sum(negateIf(fourierNeg(q, e % ng), rescale(blockEntry(q, e // ng), fourierSize(q, e % ng), 1073741824)) - 7 * 576460752303423488 for q in range(ng)) - ng * 576460752303423488
    return rescale(rescale(z, opScale(a), 1073741824), opScale(b), 2147483648 if a == b else 1073741824)

# ---- Repair: the smallest change of the Gram matrix that makes the unwanted moments cancel. ----
def entryWeight(e: Nat) -> Nat:
    a = entryRow(e)
    b = (e - entryOff(a)) // ng
    return opWeight(a) * opWeight(b) * (1 if a == b else 2)
def roughSigned(e: Nat) -> Nat:
    return negateIf(wordNeg(entryWord(e)), roughGram(e))
@table(classCount)
def roughSum(c: Nat) -> Nat:
    return 4611686018427387904 + sum(roughSigned(classItem(c, i)) - 4611686018427387904 for i in range(classSize(c))) - sum(4611686018427387904 - roughSigned(classItem(c, i)) for i in range(classSize(c)))
@table(classCount)
def classWeight(c: Nat) -> Nat:
    return sum(entryWeight(classItem(c, i)) for i in range(classSize(c)))
# A class with a moment that no other live class has must sum to zero. The classes that survive are the core.
def alive0(c: Nat) -> Nat:
    return 1

def lonelyTest1(j: Nat) -> Nat:
    n = momentSize(j)
    @table(n)
    def user(i: Nat) -> Nat:
        c = itemClass(momentItem(j, i))
        return alive0(c) * (c + 1)
    count = sum(min(user(i), 1) for i in range(n))
    total = sum(user(i) for i in range(n))
    return count if count <= 1 else (0 if sum(0 if user(i) == 0 or user(i) * count == total else 1 for i in range(n)) > 0 or sum(min(user(i), 1) * itemCoef(momentItem(j, i)) for i in range(n)) == 1024 * count else 1)
def lonelyNow1(j: Nat) -> Nat:
    return 0 if momentSize(j) > 2 or j == unitMoment or j == bondMoment(0) or j == bondMoment(1) or j == bondMoment(2) else lonelyTest1(j)

@table(momentCount // 64 + 1)
def lonely1Bits(i: Nat) -> Nat:
    return sum(lonelyNow1(min(64 * i + j, momentCount - 1)) * twoTo(j) for j in range(64))
def lonely1(i: Nat) -> Nat:
    return lonely1Bits(i // 64) // twoTo(i % 64) % 2

def firstLonely1Near(h: Nat, q: Nat, f: Nat) -> Nat:
    return q if f == 0 else (q if lonely1(momentOf(q)) == 1 else firstLonely1Near(h, q + 1, f - 1))
def firstLonely1Far(k: Nat, h: Nat, q: Nat, f: Nat) -> Nat:
    r = firstLonely1Near(h, q, min(f, chunk))
    return r if k == 0 else (r if r < q + chunk else firstLonely1Far(k - 1, h, q + chunk, f - chunk))
def firstLonely1(h: Nat, q: Nat, f: Nat) -> Nat:
    return firstLonely1Far(f // 4096, h, q, f)

def aliveNow1(c: Nat) -> Nat:
    n = classOff(c + 1) - classOff(c)
    return 1 if n > 0 and alive0(c) == 1 and firstLonely1(0, classOff(c), n) == classOff(c + 1) else 0

@table(classCount // 64 + 1)
def alive1Bits(i: Nat) -> Nat:
    return sum(aliveNow1(min(64 * i + j, classCount - 1)) * twoTo(j) for j in range(64))
def alive1(i: Nat) -> Nat:
    return alive1Bits(i // 64) // twoTo(i % 64) % 2

def lonelyTest2(j: Nat) -> Nat:
    n = momentSize(j)
    @table(n)
    def user(i: Nat) -> Nat:
        c = itemClass(momentItem(j, i))
        return alive1(c) * (c + 1)
    count = sum(min(user(i), 1) for i in range(n))
    total = sum(user(i) for i in range(n))
    return count if count <= 1 else (0 if sum(0 if user(i) == 0 or user(i) * count == total else 1 for i in range(n)) > 0 or sum(min(user(i), 1) * itemCoef(momentItem(j, i)) for i in range(n)) == 1024 * count else 1)
def lonelyNow2(j: Nat) -> Nat:
    return 0 if momentSize(j) > 10 or j == unitMoment or j == bondMoment(0) or j == bondMoment(1) or j == bondMoment(2) or lonely1(j) == 1 else lonelyTest2(j)

# Left out here: 60 repetitive lines, which define lonely2Bits, lonely2, firstLonely2Near, firstLonely2Far, firstLonely2, aliveNow2, alive2Bits, alive2, lonelyTest3, lonelyNow3, lonely3Bits, lonely3 and more.

def firstAliveNear(h: Nat, q: Nat, f: Nat) -> Nat:
    return q if f == 0 else (q if alive3(itemClass(momentItem(h, q))) == 1 else firstAliveNear(h, q + 1, f - 1))
def firstAliveFar(k: Nat, h: Nat, q: Nat, f: Nat) -> Nat:
    r = firstAliveNear(h, q, min(f, chunk))
    return r if k == 0 else (r if r < q + chunk else firstAliveFar(k - 1, h, q + chunk, f - chunk))
def firstAlive(h: Nat, q: Nat, f: Nat) -> Nat:
    return firstAliveFar(f // 4096, h, q, f)

def inCoreNow(j: Nat) -> Nat:
    return 1 if j != unitMoment and firstAlive(j, 0, momentSize(j)) < momentSize(j) else 0

@table(momentCount // 64 + 1)
def inCoreBits(i: Nat) -> Nat:
    return sum(inCoreNow(min(64 * i + j, momentCount - 1)) * twoTo(j) for j in range(64))
def inCore(i: Nat) -> Nat:
    return inCoreBits(i // 64) // twoTo(i % 64) % 2

def coreClassSeekNear(h: Nat, q: Nat, f: Nat) -> Nat:
    return q if f == 0 else (q if alive3(q) == 1 else coreClassSeekNear(h, q + 1, f - 1))
def coreClassSeekFar(k: Nat, h: Nat, q: Nat, f: Nat) -> Nat:
    r = coreClassSeekNear(h, q, min(f, chunk))
    return r if k == 0 else (r if r < q + chunk else coreClassSeekFar(k - 1, h, q + chunk, f - chunk))
def coreClassSeek(h: Nat, q: Nat, f: Nat) -> Nat:
    return coreClassSeekFar(f // 4096, h, q, f)

coreClasses = sum(1 if alive3(q) == 1 else 0 for q in range(classCount))
@table(coreClasses + 1)
def coreClass(i: Nat) -> Nat:
    return coreClassSeek(0, 0, classCount) if i == 0 else coreClassSeek(0, coreClass(i - 1) + 1, classCount - coreClass(i - 1) - 1)

def coreMomentSeekNear(h: Nat, q: Nat, f: Nat) -> Nat:
    return q if f == 0 else (q if inCore(q) == 1 else coreMomentSeekNear(h, q + 1, f - 1))
def coreMomentSeekFar(k: Nat, h: Nat, q: Nat, f: Nat) -> Nat:
    r = coreMomentSeekNear(h, q, min(f, chunk))
    return r if k == 0 else (r if r < q + chunk else coreMomentSeekFar(k - 1, h, q + chunk, f - chunk))
def coreMomentSeek(h: Nat, q: Nat, f: Nat) -> Nat:
    return coreMomentSeekFar(f // 4096, h, q, f)

coreMoments = sum(1 if inCore(q) == 1 else 0 for q in range(momentCount))
@table(coreMoments + 1)
def coreMoment(i: Nat) -> Nat:
    return coreMomentSeek(0, 0, momentCount) if i == 0 else coreMomentSeek(0, coreMoment(i - 1) + 1, momentCount - coreMoment(i - 1) - 1)

@table(classCount + 1)
def classRank(i: Nat) -> Nat:
    return 0 if i == 0 else classRank(i - 1) + alive3(i - 1)

@table(momentCount + 1)
def momentRank(i: Nat) -> Nat:
    return 0 if i == 0 else momentRank(i - 1) + inCore(i - 1)

@table(coreClasses + 1)
def rowOff(i: Nat) -> Nat:
    return 0 if i == 0 else rowOff(i - 1) + wordLen(classWord(coreClass(i - 1)))

@table(coreMoments + 1)
def columnOff(i: Nat) -> Nat:
    return 0 if i == 0 else columnOff(i - 1) + momentSize(coreMoment(i - 1))

def rowAtBisect(h: Nat, q: Nat, f: Nat) -> Nat:
    return q if f <= 1 else (rowAtBisect(h, q + f // 2, f - f // 2) if rowOff(q + f // 2) <= h else rowAtBisect(h, q, f // 2))

@table(rowOff(coreClasses) // 16 + 3)
def rowAtCoarse(i: Nat) -> Nat:
    return rowAtBisect(16 * i, 0, coreClasses)
def rowAt(i: Nat) -> Nat:
    q = rowAtCoarse(i // 16)
    return rowAtBisect(i, q, rowAtCoarse(i // 16 + 1) + 1 - q)

def columnAtBisect(h: Nat, q: Nat, f: Nat) -> Nat:
    return q if f <= 1 else (columnAtBisect(h, q + f // 2, f - f // 2) if columnOff(q + f // 2) <= h else columnAtBisect(h, q, f // 2))

@table(columnOff(coreMoments) // 16 + 3)
def columnAtCoarse(i: Nat) -> Nat:
    return columnAtBisect(16 * i, 0, coreMoments)
def columnAt(i: Nat) -> Nat:
    q = columnAtCoarse(i // 16)
    return columnAtBisect(i, q, columnAtCoarse(i // 16 + 1) + 1 - q)

def smallCoef(z: Nat) -> Nat:
    return 2 * (z - 1024) if z >= 1024 else 2 * (1024 - z) + 1
def rowValue(q: Nat) -> Nat:
    r = rowAt(q)
    c = coreClass(r)
    j = momentOf(classOff(c) + q - rowOff(r))
    return 0 if j == unitMoment else momentRank(j) * 164 + smallCoef(wordCoef(classWord(c), q - rowOff(r)))
def columnValue(q: Nat) -> Nat:
    r = columnAt(q)
    i = momentItem(coreMoment(r), q - columnOff(r))
    c = itemClass(i)
    return alive3(c) * (classRank(c) * 164 + smallCoef(wordCoef(classWord(c), i - classOff(c))))

@table((rowOff(coreClasses) + 1) // 2)
def rowDataWords(i: Nat) -> Nat:
    return rowValue(2 * i) + 4294967296 * rowValue(min(2 * i + 1, rowOff(coreClasses) - 1))
def rowData(i: Nat) -> Nat:
    return halfOf(rowDataWords(i // 2), i)

@table((columnOff(coreMoments) + 1) // 2)
def columnDataWords(i: Nat) -> Nat:
    return columnValue(2 * i) + 4294967296 * columnValue(min(2 * i + 1, columnOff(coreMoments) - 1))
def columnData(i: Nat) -> Nat:
    return halfOf(columnDataWords(i // 2), i)

def bondTarget(b: Nat) -> Nat: ...
def roughPart(x: Nat, n: Nat) -> Nat:
    return x % 164 // 2 * (negateIf(x + n, roughSum(coreClass(x // 164))) - 4611686018427387904)
@table(coreMoments)
def excess(j: Nat) -> Nat:
    q = columnOff(j)
    n = columnOff(j + 1) - q
    return (4611686018427387904 + sum(roughPart(columnData(q + i), 0) for i in range(n)) + sum(72057594037927936 if coreMoment(j) == bondMoment(b) else 0 for b in range(3))
        - sum(roughPart(columnData(q + i), 1) for i in range(n)) - sum(bondTarget(b) if coreMoment(j) == bondMoment(b) else 0 for b in range(3)))
def squareOf(x: Nat) -> Nat:
    return x * x

def rootBisect(h: Nat, q: Nat, f: Nat) -> Nat:
    return q if f <= 1 else (rootBisect(h, q + f // 2, f - f // 2) if squareOf(q + f // 2) <= h else rootBisect(h, q, f // 2))

def diagonalPart(x: Nat) -> Nat:
    return squareOf(x % 164 // 2) * classWeight(coreClass(x // 164))
@table(coreMoments)
def columnNorm(j: Nat) -> Nat:
    return rootBisect(sum(diagonalPart(columnData(columnOff(j) + i)) for i in range(columnOff(j + 1) - columnOff(j))), 1, 16777216)
@table(coreClasses)
def rowNorm(c: Nat) -> Nat:
    return classWeight(coreClass(c)) * sum(rowData(rowOff(c) + i) % 164 // 2 * (1073741824 // columnNorm(rowData(rowOff(c) + i) // 164) + 1) for i in range(rowOff(c + 1) - rowOff(c)))
# This diagonal dominates the normal equations.
@table(coreMoments)
def dominant(j: Nat) -> Nat:
    return sum(columnData(columnOff(j) + i) % 164 // 2 * rowNorm(columnData(columnOff(j) + i) // 164) for i in range(columnOff(j + 1) - columnOff(j))) // 1048576 * columnNorm(j) // 1010 + 1
# A short number is 16 * mantissa + 2 * exponent + sign, in base 16.
def shortSize(f: Nat, x: Nat, top: Nat) -> Nat:
    return 0 if f == 0 else (16 * x + 2 * (8 - f) if x < top else shortSize(f - 1, (x + 8) // 16, top))
def shorten(x: Nat, top: Nat) -> Nat:
    return shortSize(8, x - 4611686018427387904, top) if x >= 4611686018427387904 else shortSize(8, 4611686018427387904 - x, top) + 1
def addProduct(z: Nat, x: Nat, s: Nat) -> Nat:
    a = x % 164 // 2 * (s // 16) * ((1 + s // 2 % 2 * 15) * (1 + s // 4 % 2 * 255) * (1 + s // 8 % 2 * 65535))
    return z + a - (x + s) % 2 * 2 * a
def weigh(c: Nat, x: Nat) -> Nat:
    return rescale(x, classWeight(coreClass(c)), 16384)
def nextMultiplier(j: Nat, removed: Nat, now: Nat, before: Nat, mu: Nat, om: Nat) -> Nat:
    a = addProduct(4611686018427387904, 2, now)
    return shorten(a + rescale(addProduct(a, 3, before), mu, 1073741824) + rescale(rescale(excess(j) + 4611686018427387904 - removed, om, 1073741824), 16384, dominant(j)) - 9223372036854775808, 268435456)
def multiplier0(j: Nat) -> Nat:
    return 0
def row0(c: Nat) -> Nat:
    return 4611686018427387904

@table(coreClasses // 3 + 1)
def change1(i: Nat) -> Nat:
    return sum(shorten(row0(min(3 * i + j, coreClasses - 1)), 131072) * twoTo(21 * j) for j in range(3))
def back1(x: Nat, z: Nat) -> Nat:
    return addProduct(z, x, thirdOf(change1(x // 164 // 3), x // 164 % 3))
def update1(j: Nat) -> Nat:
    q = columnOff(j)
    n = columnOff(j + 1) - q
    z = 4611686018427387904 // n
    return nextMultiplier(j, sum(back1(columnData(q + i), z) for i in range(n)) + 4611686018427387904 % n, multiplier0(j), multiplier0(j), 0, 1288490188)

@table((coreMoments + 1) // 2)
def multiplier1Words(i: Nat) -> Nat:
    return update1(2 * i) + 4294967296 * update1(min(2 * i + 1, coreMoments - 1))
def multiplier1(i: Nat) -> Nat:
    return halfOf(multiplier1Words(i // 2), i)

def forth1(x: Nat) -> Nat:
    return addProduct(4503599627370496, x, multiplier1(x // 164))
def row1(c: Nat) -> Nat:
    q = rowOff(c)
    n = rowOff(c + 1) - q
    return weigh(c, sum(forth1(rowData(q + i)) for i in range(n)) + 4611686018427387904 - n * 4503599627370496)

# Left out here: 1512 repetitive lines, which define change2, back2, update2, multiplier2Words, multiplier2, forth2, row2, change3, back3, update3, multiplier3Words, multiplier3 and more.

@table(classCount)
def classChange(c: Nat) -> Nat:
    return row64(classRank(c)) if alive3(c) == 1 else (4611686018427387904 if wordLen(classWord(c)) == 0 else roughSum(c))
@table(nEntries)
def gramWord(e: Nat) -> Nat:
    c = classOf(e)
    return roughGram(e) + 4611686018427387904 - negateIf(wordNeg(entryWord(e)), rescale(classChange(c), entryWeight(e), classWeight(c)))
def gramSigned(e: Nat) -> Nat:
    return negateIf(wordNeg(entryWord(e)), gramWord(e))
@table(classCount)
def classSumWord(c: Nat) -> Nat:
    return 4611686018427387904 + sum(gramSigned(classItem(c, i)) - 4611686018427387904 for i in range(classSize(c))) - sum(4611686018427387904 - gramSigned(classItem(c, i)) for i in range(classSize(c)))
def signed(x: Nat) -> Real:
    return real(x - 4611686018427387904) if x >= 4611686018427387904 else -real(4611686018427387904 - x)
def gramEntry(e: Nat) -> Real:
    return signed(gramWord(e))
def classSum(c: Nat) -> Real:
    return signed(classSumWord(c))

# ---- The sum of squares is the Hamiltonian, a constant, and a small remainder. The unit of the Gram matrix is 1 / 2^54. ----
assert all(classSum(c) == sum(gramEntry(classItem(c, i)) * sgn(wordNeg(entryWord(classItem(c, i)))) for i in range(classSize(c))) for c in range(classCount))
def itemValue(i: Nat) -> Real:
    c = itemClass(i)
    return classSum(c) * (real(wordCoef(classWord(c), i - classOff(c))) - 1024)
def wanted(j: Nat) -> Real:
    return ((1 / 1) / 4 if j == bondMoment(0) else 0) + (1 / 4 if j == bondMoment(1) else 0) + ((0 / 1) / 2 if j == bondMoment(2) else 0)
def leftover(j: Nat) -> Real:
    return sum(itemValue(momentItem(j, i)) for i in range(momentSize(j))) / 18014398509481984 - wanted(j)
constantTerm = show(leftover(unitMoment))
assert -0.44512756 + show(sum(abs(leftover(j)) * 3 ** termK(momentWord(j), momentTerm(j)) for j in range(momentCount))) <= 0

# ---- The Gram matrix is positive in each irreducible representation of the point group. ----
def irVector(r: Nat, i: Nat, g: Nat) -> Real: ...
def irDual(r: Nat, i: Nat, j: Nat, g: Nat) -> Real: ...
assert all(sum(irDual(r, i, j, g) * sum(irVector(r, i, k) * irVector(r, j, compose(k, h)) for k in range(ng)) for r in range(nIrreps()) for i in range(irDim(r)) for j in range(irDim(r))) == (144 if g == h else 0) for g in range(ng) for h in range(ng))
def gramBlock(r: Nat, a: Nat, i: Nat, b: Nat, j: Nat) -> Real:
    return sum(irDual(r, i, j, g) * gramEntry(entryOff(a) + (b * ng + g)) for g in range(ng)) if b <= a else 0
assert all(psd(nOps() * irDim(r), lambda p, q: gramBlock(r, p // irDim(r), p % irDim(r), q // irDim(r), q % irDim(r))) for r in range(nIrreps()))
```

The certificate's arrays, by value or by size: nStr = [1, 0, 3, 6, 9, 18, 27, 54, 81]; strCode: 9 × 81; strNeg: 9 × 81; nRo = [1, 0, 2, 6, 8, 12, 48, 48, 384]; ro: 9 × 384 × 8; roNeg: 9 × 384; roTo: 9 × 384 × 81; sx: 12 × 256; sy: 12 × 256; moved: 12 × 256; nOps = 3000; opDeg: 3000; opHome: 3000 × 8; nShapes = 1404; shN: 1404; shA: 1404; shB: 1404; shLab: 1404 × 8; shLen: 1404; shOff: 1405; tC: 41142; tK: 41142; tP: 41142 × 8; tQ: 41142 × 8; nPatterns = 303174; patShape: 303174; patA: 303174; patB: 303174; nIrreps = 6; irDim = [2, 2, 1, 1, 1, 1]; irVector: 6 × 2 × 12; irDual: 6 × 2 × 2 × 12; leftPart = [0, 0, 1, 1, 2, 2, 3, 3, 4, 5, 6, 7]; rightPart = [0, 1, 0, 1, 2, 3, 2, 3, 4, 5, 6, 7]; fourierSize: 12 × 12; fourierNeg: 12 × 12; normalCurve: 258; spreadOf: 400; columnPart: 7552; columnStep: 7552; columnBand: 7552; columnGroup: 7552; columnMate: 7552 × 2; representation: 8 × 12 × 2; gain = 173145; opScale: 3000; nColumns = 7552; partOff = [0, 1216, 2432, 3616, 4800, 5504, 6176, 6880, 7552]; opWeight: 3000; nGuides = 16; guideOp: 3000 × 16; guideTurn: 3000 × 16; guideWeight: 5 × 16 × 3000; columnSpread: 7552; rowSpread: 8 × 9 × 3000; stream: 9599526; nOutliers = 4481; outlierAt: 4481; outlier: 4481; margin = [467430170, 0, 0, 467430170, 472868723, 0, 0, 472868723, 357329377, 342927548, 348694671, 351668461]; bondTarget = [76561193665298432, 76561193665298432, 72057594037927936].

The calls to `show` printed:

```text
[0.4451017052542285412641831 +/- 5.00e-26]
[0.4451275536027962664853419 +/- 2.81e-27]
```

## Proof

Comments that start with `-->` or `/->` are Lean's own output: what is new in the first goal and its hypotheses before the next tactic, apart from very long entries. In them, … is a subterm that hasn't changed since that goal or hypothesis was last shown.

```lean
/-!
A sum-of-squares bound. `Facts` says that a Gram matrix on products of spins is positive, and that the corresponding
sum of squares, averaged over the space group, is the Hamiltonian plus a constant plus a small remainder.
-/
noncomputable section
namespace Kagome
open Finset Numerics

-- The proof needs to know nothing about how these are computed.
attribute [local irreducible] standard patSource entryWord classCount classSize classItem classOf classWord
  itemClass momentCount momentSize momentItem momentOf bondMoment gramEntry classSum bCode lCode rCode rIndex momentWord momentTerm

/-! ### Rearranging sums -/

lemma sum_inj {ι M : Type} [AddCommMonoid M] (s : Finset ι) (n : ℕ) (p : ι → ℕ) (h1 : ∀ i ∈ s, p i < n)
    (h2 : Set.InjOn p s) (hc : s.card = n) (f : ℕ → M) : ∑ u ∈ range n, f u = ∑ i ∈ s, f (p i) := by
  have : s.image p = range n := eq_of_subset_of_card_le (image_subset_iff.2 fun i hi => mem_range.2 (h1 i hi))
    (by rw [card_image_of_injOn h2, card_range, hc])
  rw [← this, sum_image h2]

lemma sum_perm {M : Type} [AddCommMonoid M] (n : ℕ) (p : ℕ → ℕ) (h1 : ∀ u < n, p u < n)
    (h2 : ∀ u < n, ∀ v < u, p v ≠ p u) (f : ℕ → M) : ∑ u ∈ range n, f u = ∑ u ∈ range n, f (p u) := by
  refine sum_inj _ n p (fun i hi => h1 i (mem_range.1 hi)) (fun u hu v hv h => ?_) (card_range n) f
  --> u : ℕ;  hu : u ∈ ↑(range n);  v : ℕ;  hv : v ∈ ↑(range n);  h : p u = p v  ⊢ u = v
  rcases lt_trichotomy u v with l | l | l
  --> l : u < v
  exacts [(h2 v (mem_range.1 hv) u l h).elim, l, (h2 u (mem_range.1 hu) v l h.symm).elim]

lemma regroup {N C : ℕ} {size own : ℕ → ℕ} {item : ℕ → ℕ → ℕ} (h : ∑ j ∈ range C, size j = N ∧
    ∀ j < C, ∀ i < size j, item j i < N ∧ own (item j i) = j ∧ (i = 0 ∨ item j (i - 1) < item j i)) (f : ℕ → ℝ) :
    ∑ e ∈ range N, f e = ∑ j ∈ range C, ∑ i ∈ range (size j), f (item j i) := by
  have mono : ∀ j < C, ∀ i < size j, ∀ k < i, item j k < item j i := by
    intro j hj i
    --> j : ℕ;  hj : j < C;  i : ℕ  ⊢ i < size j → ∀ k < i, item j k < item j i
    induction i with
    --> ⊢ 0 < size j → ∀ k < 0, item j k < item j 0
    | zero => omega
    | succ i ih =>
      --> ih : i < size j → ∀ k < i, item j k < item j i
      --> ⊢ i + 1 < size j → ∀ k < i + 1, item j k < item j (i + 1)
      intro hi k hk
      --> hi : i + 1 < size j;  k : ℕ;  hk : k < i + 1
      have a : item j i < item j (i + 1) := by simpa using (h.2 j hj _ hi).2.2
      rcases Nat.lt_succ_iff_lt_or_eq.1 hk with l | rfl
      --> l : k < i
      exacts [(ih (by omega) k l).trans a, a]
  rw [sum_sigma']
  --> ⊢ ∑ e ∈ range N, f e = ∑ x ∈ (range C).sigma fun j => range (size j), f (item x.fst x.snd)
  refine sum_inj _ N (fun x : (_ : ℕ) × ℕ => item x.1 x.2) (fun x hx => ?_) ?_ (by simpa using h.1) f
  --> x : (_ : ℕ) × ℕ;  hx : x ∈ (range C).sigma fun j => range (size j)  ⊢ item x.fst x.snd < N
  · simp only [mem_sigma, mem_range] at hx
    --> hx : x.fst < C ∧ x.snd < size x.fst
    exact (h.2 _ hx.1 _ hx.2).1
  --> ⊢ Set.InjOn (fun x => item x.fst x.snd) ↑((range C).sigma fun j => range (size j))
  · rintro ⟨j, i⟩ hx ⟨j', i'⟩ hy e
    --> j i : ℕ;  hx : ⟨j, i⟩ ∈ ↑((range C).sigma fun j => range (size j));  j' i' : ℕ
    --> hy : ⟨j', i'⟩ ∈ ↑((range C).sigma fun j => range (size j))
    --> e : (fun x => item x.fst x.snd) ⟨j, i⟩ = (fun x => item x.fst x.snd) ⟨j', i'⟩  ⊢ ⟨j, i⟩ = ⟨j', i'⟩
    simp only [mem_coe, mem_sigma, mem_range] at hx hy e
    --> e : item j i = item j' i';  hx : j < C ∧ i < size j;  hy : j' < C ∧ i' < size j'
    obtain rfl : j = j' := by rw [← (h.2 _ hx.1 _ hx.2).2.1, e, (h.2 _ hy.1 _ hy.2).2.1]
    --> ⊢ ⟨j, i⟩ = ⟨j, i'⟩
    have := mono j hx.1 i hx.2 i'
    --> this : i' < i → item j i' < item j i
    have := mono j hx.1 i' hy.2 i
    --> this : i < i' → item j i < item j i'
    obtain rfl : i = i' := by omega
    --> ⊢ ⟨j, i⟩ = ⟨j, i⟩
    rfl

lemma flatten {off len : ℕ → ℕ} (h0 : off 0 = 0) (n : ℕ) (h : ∀ a < n, off (a + 1) = off a + len a) (f : ℕ → ℝ) :
    ∑ e ∈ range (off n), f e = ∑ a ∈ range n, ∑ t ∈ range (len a), f (off a + t) := by
  induction n with
  --> h : ∀ a < 0, off (a + 1) = off a + len a
  --> ⊢ ∑ e ∈ range (off 0), f e = ∑ a ∈ range 0, ∑ t ∈ range (len a), f (off a + t)
  | zero => simp [h0]
  --> ih : (∀ a < n, off (a + 1) = off a + len a) → ∑ e ∈ range (off n), f e = ∑ a ∈ range n, ∑ t ∈ range (len a), f (off a + t)
  --> h : ∀ a < n + 1, off (a + 1) = off a + len a
  --> ⊢ ∑ e ∈ range (off (n + 1)), f e = ∑ a ∈ range (n + 1), ∑ t ∈ range (len a), f (off a + t)
  | succ n ih => rw [h n (by omega), sum_range_add, ih fun a ha => h a (by omega), sum_range_succ]

lemma sum_grid (m d : ℕ) (f : ℕ → ℝ) : ∑ p ∈ range (m * d), f p = ∑ a ∈ range m, ∑ i ∈ range d, f (a * d + i) :=
  flatten (off := (· * d)) (len := fun _ => d) (by simp) m (fun a _ => by ring) f

lemma grid_div {d i : ℕ} (a : ℕ) (h : i < d) : (a * d + i) / d = a := by
  rw [mul_comm, Nat.mul_add_div (by omega), Nat.div_eq_of_lt h, add_zero]

lemma sum_ext {M : Type} [AddCommMonoid M] {n : ℕ} {f g : ℕ → M} (h : ∀ i < n, f i = g i) :
    ∑ i ∈ range n, f i = ∑ i ∈ range n, g i := sum_congr rfl fun i hi => h i (mem_range.1 hi)

lemma same_coefs {ι κ : Type} (s : Finset ι) (t : Finset κ) (a : ι → ℕ) (x : ι → ℝ) (b : κ → ℕ) (y : κ → ℝ) (f : ℕ → ℝ)
    (h : ∀ c ∈ s.image a ∪ t.image b, ∑ i ∈ s, (if a i = c then x i else 0) = ∑ j ∈ t, (if b j = c then y j else 0)) :
    ∑ i ∈ s, x i * f (a i) = ∑ j ∈ t, y j * f (b j) := by
  have key : ∀ {ι : Type} (s : Finset ι) (a : ι → ℕ) (x : ι → ℝ) (C : Finset ℕ), s.image a ⊆ C →
      ∑ i ∈ s, x i * f (a i) = ∑ c ∈ C, (∑ i ∈ s, if a i = c then x i else 0) * f c := by
    intro ι s a x C hC
    --> s✝ : Finset ι✝;  a✝ : ι✝ → ℕ;  x✝ : ι✝ → ℝ
    --> h : ∀ c ∈ image a✝ s✝ ∪ image b t, (∑ i ∈ s✝, if a✝ i = c then x✝ i else 0) = ∑ j ∈ t, if b j = c then y j else 0
    --> C : Finset ℕ;  hC : image a s ⊆ C
    simp only [sum_mul]
    --> ⊢ ∑ i ∈ s, x i * f (a i) = ∑ x_1 ∈ C, ∑ i ∈ s, (if a i = x_1 then x i else 0) * f x_1
    rw [sum_comm]
    --> ⊢ ∑ i ∈ s, x i * f (a i) = ∑ y ∈ s, ∑ x_1 ∈ C, (if a y = x_1 then x y else 0) * f x_1
    exact sum_congr rfl fun i hi => by simp [hC (mem_image_of_mem a hi)]
  rw [key s a x _ subset_union_left, key t b y (s.image a ∪ t.image b) subset_union_right]
  --> ⊢ ∑ c ∈ image a s ∪ ?m.136, (∑ i ∈ s, if a i = c then x i else 0) * f c = ∑ c ∈ image a s ∪ image b t, (∑ i ∈ t, if b i = c then y i else 0) * f c
  exact sum_congr rfl fun c hc => by rw [h c hc]

lemma no_error {p : Prop} [Decidable p] : (if p then 0 else 1) = 0 ↔ p := by split <;> simp [*]

lemma sgn_eq (n : ℕ) : sgn n = (-1) ^ n := by
  rw [sgn, neg_one_pow_eq_pow_mod_two]
  rcases Nat.mod_two_eq_zero_or_one n with h | h <;> simp [h]

lemma sgn_add (a b : ℕ) : sgn (a + b) = sgn a * sgn b := by simp only [sgn_eq, pow_add]

lemma sgn_sq (a : ℕ) : sgn a * sgn a = 1 := by rw [sgn]; split <;> norm_num

/-! ### Pauli strings -/

section Strings
variable {Λ : Type} [Fintype Λ] [DecidableEq Λ] (ψ : (Λ → Fin 2) → ℂ)

def kron (f : Λ → Matrix (Fin 2) (Fin 2) ℂ) : Operator Λ := .of fun s t => ∏ x, f x (s x) (t x)

lemma kron_mul (f g : Λ → Matrix (Fin 2) (Fin 2) ℂ) : kron f * kron g = kron fun x => f x * g x := by
  ext s t
  --> s t : Λ → Fin 2  ⊢ (kron f * kron g) s t = kron (fun x => f x * g x) s t
  simp only [kron, Matrix.mul_apply, Matrix.of_apply, Fintype.prod_sum, prod_mul_distrib]

lemma kron_star (f : Λ → Matrix (Fin 2) (Fin 2) ℂ) : (kron f)ᴴ = kron fun x => (f x)ᴴ := by
  ext s t
  --> s t : Λ → Fin 2  ⊢ (kron f)ᴴ s t = kron (fun x => (f x)ᴴ) s t
  simp [kron]

lemma kron_one : kron (fun _ : Λ => 1) = 1 := by
  ext s t
  --> s t : Λ → Fin 2  ⊢ kron (fun x => 1) s t = 1 s t
  simp [kron, Matrix.one_apply, prod_boole, funext_iff]

lemma kron_smul (c : Λ → ℂ) (f : Λ → Matrix (Fin 2) (Fin 2) ℂ) : kron (fun x => c x • f x) = (∏ x, c x) • kron f := by
  ext s t
  --> s t : Λ → Fin 2  ⊢ kron (fun x => c x • f x) s t = ((∏ x, c x) • kron f) s t
  simp [kron, prod_mul_distrib]

/-- The real matrices 1, X, Z and XZ. -/
def pm (n : ℕ) : Matrix (Fin 2) (Fin 2) ℂ :=
  if n = 1 then !![0, 1; 1, 0] else if n = 2 then !![1, 0; 0, -1] else if n = 3 then !![0, -1; 1, 0] else 1

lemma pm_mul {a b : ℕ} (ha : a < 4) (hb : b < 4) :
    (pm a)ᴴ * pm b = (-1 : ℂ) ^ pauliSign a b • pm (pauliProduct a b) := by
  rw [← Matrix.ext_iff]
  --> ⊢ ∀ (i j : Fin 2), ((pm a)ᴴ * pm b) i j = ((-1) ^ pauliSign a b • pm (pauliProduct a b)) i j
  interval_cases a <;> interval_cases b <;>
    norm_num [pm, pauliSign, pauliProduct, Fin.forall_fin_two, Matrix.mul_apply]

lemma pm_unitary (a : ℕ) : (pm a)ᴴ * pm a = 1 := by
  rw [← Matrix.ext_iff, pm]
  --> ⊢ ∀ (i j : Fin 2), ((if a = 1 then !![0, 1; 1, 0] else if a = 2 then !![1, 0; 0, -1] else if a = 3 then !![0, -1; 1, 0] else 1)ᴴ * if a = 1 then !![0, 1; 1, 0] else if a = 2 then !![1, 0; 0, -1] else if a = 3 then !![0, -1; 1, 0] else 1) i j = 1 i j
  split_ifs <;> norm_num [Fin.forall_fin_two, Matrix.mul_apply]

def str (w : Λ → ℕ) : Operator Λ := kron fun x => pm (w x)

/-- The letters `d` put on the sites `e`. -/
def word (n : ℕ) (e : ℕ → Λ) (d : ℕ → ℕ) : Λ → ℕ := ∑ j ∈ range n, d j • Pi.single (e j) 1

lemma word_relabel {m n : ℕ} {x e : ℕ → Λ} {lab d d' : ℕ → ℕ} (hl : ∀ l < m, lab l < n) (he : ∀ l < m, x l = e (lab l))
    (h : ∀ j < n, d' j = ∑ l ∈ range m, if lab l = j then d l else 0) : word m x d = word n e d' := by
  unfold word
  --> ⊢ ∑ j ∈ range m, d j • Pi.single (x j) 1 = ∑ j ∈ range n, d' j • Pi.single (e j) 1
  rw [sum_ext (n := n) fun j hj => by rw [h j hj, sum_smul], sum_comm]
  --> ⊢ … = ∑ y ∈ range m, ∑ x ∈ range n, (if lab y = x then d y else 0) • Pi.single (e x) 1
  exact sum_ext fun l h => by simp only [ite_smul, zero_smul, sum_ite_eq, mem_range, hl l h, he l h, if_true]

def ev : Operator Λ →ₗ[ℝ] ℝ where
  toFun A := mean A ψ
  map_add' A B := by simp [mean, Matrix.add_mulVec]
  map_smul' c A := by simp [mean, Matrix.smul_mulVec]

lemma ev_star (A : Operator Λ) : ev ψ Aᴴ = ev ψ A := by
  change (star ψ ⬝ᵥ Aᴴ *ᵥ ψ).re = (star ψ ⬝ᵥ A *ᵥ ψ).re
  rw [Matrix.dotProduct_mulVec, ← Matrix.star_mulVec, Matrix.star_dotProduct]
  --> ⊢ (star (star ψ ⬝ᵥ A *ᵥ ψ)).re = (star ψ ⬝ᵥ A *ᵥ ψ).re
  simp

open scoped ComplexOrder in
lemma ev_square (A : Operator Λ) : 0 ≤ ev ψ (Aᴴ * A) :=
  (Matrix.posSemidef_conjTranspose_mul_self A).re_dotProduct_nonneg ψ

lemma ev_expand (m n : ℕ) (a b : ℕ → ℝ) (A B : ℕ → Operator Λ) :
    ev ψ ((∑ i ∈ range m, a i • A i)ᴴ * ∑ j ∈ range n, b j • B j) =
      ∑ i ∈ range m, ∑ j ∈ range n, a i * b j * ev ψ ((A i)ᴴ * B j) := by
  simp only [Matrix.conjTranspose_sum, sum_mul_sum, Matrix.conjTranspose_smul, star_trivial, smul_mul_smul_comm, map_sum,
    map_smul, smul_eq_mul]

lemma ev_psd {n : ℕ} {X : ℕ → ℕ → ℝ} (h : psd n X) (A : ℕ → Operator Λ) :
    0 ≤ ∑ p ∈ range n, ∑ q ∈ range n, X p q * ev ψ ((A p)ᴴ * A q) := by
  have e : ∀ p q, X p q * ev ψ ((A p)ᴴ * A q) = ∑ s, (((A p *ᵥ ψ) s).re * X p q * ((A q *ᵥ ψ) s).re +
      ((A p *ᵥ ψ) s).im * X p q * ((A q *ᵥ ψ) s).im) := by
    intro p q
    --> p q : ℕ
    change _ * (star ψ ⬝ᵥ ((A p)ᴴ * A q) *ᵥ ψ).re = _
    --> ⊢ X p q * (star ψ ⬝ᵥ ((A p)ᴴ * A q) *ᵥ ψ).re = …
    rw [← Matrix.mulVec_mulVec, Matrix.dotProduct_mulVec, ← Matrix.star_mulVec, dotProduct, Complex.re_sum, mul_sum]
    --> ⊢ ∑ i, X p q * (star (A p *ᵥ ψ) i * (A q *ᵥ ψ) i).re = …
    exact sum_congr rfl fun s _ => by simp; /-> s : Λ → Fin 2;  x✝ : s ∈ univ  ⊢ X p q * (((A p *ᵥ ψ) s).re * ((A q *ᵥ ψ) s).re + ((A p *ᵥ ψ) s).im * ((A q *ᵥ ψ) s).im) = … + … -/ ring
  simp only [e, sum_comm (s := range n) (t := univ)]
  --> ⊢ 0 ≤ ∑ y, ∑ x ∈ range n, ∑ x_1 ∈ range n, (((A x *ᵥ ψ) y).re * X x x_1 * ((A x_1 *ᵥ ψ) y).re + ((A x *ᵥ ψ) y).im * X x x_1 * ((A x_1 *ᵥ ψ) y).im)
  exact sum_nonneg fun s _ => by simp only [sum_add_distrib]; /-> s : Λ → Fin 2;  x✝ : s ∈ univ  ⊢ 0 ≤ ∑ x ∈ range n, ∑ x_1 ∈ range n, ((A x *ᵥ ψ) s).re * X x x_1 * ((A x_1 *ᵥ ψ) s).re + ∑ x ∈ range n, ∑ x_1 ∈ range n, ((A x *ᵥ ψ) s).im * X x x_1 * ((A x_1 *ᵥ ψ) s).im -/ exact add_nonneg (h _) (h _)

lemma ev_str (h : IsState ψ) (w : Λ → ℕ) : |ev ψ (str w)| ≤ 1 := by
  have one : ev ψ 1 = 1 := by
    change (star ψ ⬝ᵥ 1 *ᵥ ψ).re = 1
    rw [← h]
    --> ⊢ (star ψ ⬝ᵥ 1 *ᵥ ψ).re = ∑ s, ‖ψ s‖ ^ 2
    simp [dotProduct, Complex.sq_norm, Complex.normSq_apply]
  have u : (str w)ᴴ * str w = 1 := by simp only [str, kron_star, kron_mul, pm_unitary, kron_one]
  have a := ev_square ψ (1 + str w)
  --> a : 0 ≤ (ev ψ) ((1 + str w)ᴴ * (1 + str w))
  have b := ev_square ψ (1 - str w)
  --> b : 0 ≤ (ev ψ) ((1 - str w)ᴴ * (1 - str w))
  simp only [Matrix.conjTranspose_add, Matrix.conjTranspose_sub, Matrix.conjTranspose_one, add_mul, mul_add, sub_mul, mul_sub,
    one_mul, mul_one, u, map_add, map_sub, ev_star, one] at a b
  --> a : 0 ≤ 1 + (ev ψ) (str w) + ((ev ψ) (str w) + 1);  b : 0 ≤ 1 - (ev ψ) (str w) - ((ev ψ) (str w) - 1)
  exact abs_le.2 ⟨by linarith, by linarith⟩

lemma ev_str_mul {n : ℕ} {e : ℕ → Λ} (he : ∀ j < n, ∀ i < j, e i ≠ e j) {a b c : ℕ}
    (h : ∀ j < n, dig c j = pauliProduct (dig a j) (dig b j)) :
    ev ψ ((str (word n e (dig a)))ᴴ * str (word n e (dig b))) = sgn (stringSign n a b) * ev ψ (str (word n e (dig c))) := by
  have site : ∀ z, (pm (word n e (dig a) z))ᴴ * pm (word n e (dig b) z) =
      (-1 : ℂ) ^ word n e (fun j => pauliSign (dig a j) (dig b j)) z • pm (word n e (dig c) z) := by
    intro z
    --> z : Λ
    by_cases hz : ∃ j < n, e j = z
    --> hz : ∃ j < n, e j = z
    · obtain ⟨j, hj, rfl⟩ := hz
      --> j : ℕ;  hj : j < n
      --> ⊢ (pm (word n e (dig a) (e j)))ᴴ * pm (word n e (dig b) (e j)) = (-1) ^ word n e … (e j) • pm (word n e (dig c) (e j))
      have w : ∀ d, word n e d (e j) = d j := fun d => by
        --> d : ℕ → ℕ  ⊢ word n e d (e j) = d j
        rw [word, Finset.sum_apply, sum_eq_single_of_mem j (mem_range.2 hj)]
        --> ⊢ (d j • Pi.single (e j) 1) (e j) = d j
        · simp
        --> ⊢ ∀ b ∈ range n, b ≠ j → (d b • Pi.single (e b) 1) (e j) = 0
        · intro i hi ne
          --> i : ℕ;  hi : i ∈ range n;  ne : i ≠ j  ⊢ (d i • Pi.single (e i) 1) (e j) = 0
          have : e i ≠ e j := (lt_or_gt_of_ne ne).elim (he j hj i) fun l => (he i (mem_range.1 hi) j l).symm
          simp [this]
      simp only [w, h j hj]
      --> ⊢ (pm (dig a j))ᴴ * pm (dig b j) = (-1) ^ pauliSign (dig a j) (dig b j) • pm (pauliProduct (dig a j) (dig b j))
      exact pm_mul (Nat.mod_lt _ (by norm_num)) (Nat.mod_lt _ (by norm_num))
    --> hz : ¬∃ j < n, e j = z
    · have w : ∀ d, word n e d z = 0 := fun d => by
        --> d : ℕ → ℕ  ⊢ word n e d z = 0
        rw [word, Finset.sum_apply]
        --> ⊢ ∑ c ∈ range n, (d c • Pi.single (e c) 1) z = 0
        exact sum_eq_zero fun i hi => by simp [show e i ≠ z from fun q => hz ⟨i, mem_range.1 hi, q⟩]
      simp [w, pm]
  have total : ∀ d, ∑ z, word n e d z = ∑ j ∈ range n, d j := fun d => by
    --> d : ℕ → ℕ  ⊢ ∑ z, word n e d z = ∑ j ∈ range n, d j
    simp only [word, Finset.sum_apply]
    --> ⊢ ∑ z, ∑ c ∈ range n, (d c • Pi.single (e c) 1) z = ∑ j ∈ range n, d j
    rw [sum_comm]
    --> ⊢ ∑ y ∈ range n, ∑ x, (d y • Pi.single (e y) 1) x = ∑ j ∈ range n, d j
    simp [← mul_sum]
  rw [← smul_eq_mul (sgn _), ← map_smul]
  --> ⊢ … = (ev ψ) (sgn (stringSign n a b) • str (word n e (dig c)))
  congr 1
  --> ⊢ (str (word n e (dig a)))ᴴ * str (word n e (dig b)) = sgn (stringSign n a b) • str (word n e (dig c))
  simp only [str, kron_star, kron_mul, site, kron_smul, prod_pow_eq_pow_sum, total, sgn_eq, stringSign]
  --> ⊢ (((-1) ^ ∑ j ∈ range n, pauliSign (dig a j) (dig b j)) • kron fun x => pm (word n e (dig c) x)) = ((-1) ^ ∑ j ∈ range n, pauliSign (dig a j) (dig b j)) • kron fun x => pm (word n e (dig c) x)
  ext s t
  --> s t : Λ → Fin 2  ⊢ … s t = (… • …) s t
  simp

/-! ### Products of scalar products -/

def both (x y : Λ) : Λ → ℕ := Pi.single x 1 + Pi.single y 1

/-- Inserts XX + ZZ - (XZ)(XZ), which is the scalar product of Pauli matrices, on the pair `f`. -/
def insertDot (f : Λ → ℕ) (F : (Λ → ℕ) → ℝ) (w : Λ → ℕ) : ℝ := ∑ a ∈ range 3, sgn (a / 2) * F (w + (a + 1) • f)

instance : LeftCommutative (insertDot (Λ := Λ)) := ⟨fun f g F => funext fun w => by
  --> ⊢ insertDot f (insertDot g F) w = insertDot g (insertDot f F) w
  simp only [insertDot, mul_sum]
  --> ⊢ ∑ a ∈ range 3, ∑ i ∈ range 3, sgn (a / 2) * (sgn (i / 2) * F (w + (a + 1) • f + (i + 1) • g)) = ∑ a ∈ range 3, ∑ i ∈ range 3, sgn (a / 2) * (sgn (i / 2) * F (w + (a + 1) • g + (i + 1) • f))
  rw [sum_comm]
  --> ⊢ ∑ y ∈ range 3, ∑ x ∈ range 3, sgn (x / 2) * (sgn (y / 2) * F (w + (x + 1) • f + (y + 1) • g)) = …
  exact sum_ext fun a _ => sum_ext fun b _ => by rw [add_right_comm, mul_left_comm]⟩

def dots (M : Multiset (Λ → ℕ)) : (Λ → ℕ) → ℝ := M.foldr insertDot fun w => ev ψ (str w)

lemma dots_cons (f : Λ → ℕ) (M) : dots ψ (f ::ₘ M) = insertDot f (dots ψ M) := Multiset.foldr_cons ..

lemma dots_le (h : IsState ψ) (M : Multiset (Λ → ℕ)) : ∀ w, |dots ψ M w| ≤ 3 ^ M.card := by
  induction M using Multiset.induction with
  --> ⊢ ∀ (w : Λ → ℕ), |dots ψ 0 w| ≤ 3 ^ Multiset.card 0
  | empty => simpa [dots] using ev_str ψ h
  | cons f M ih =>
    --> f : Λ → ℕ;  ih : ∀ (w : Λ → ℕ), |dots ψ M w| ≤ 3 ^ M.card
    --> ⊢ ∀ (w : Λ → ℕ), |dots ψ (f ::ₘ M) w| ≤ 3 ^ (f ::ₘ M).card
    intro w
    --> w : Λ → ℕ
    rw [dots_cons, insertDot]
    --> ⊢ |∑ a ∈ range 3, sgn (a / 2) * dots ψ M (w + (a + 1) • f)| ≤ 3 ^ (f ::ₘ M).card
    refine (abs_sum_le_sum_abs _ _).trans ((sum_le_card_nsmul _ _ (3 ^ M.card) fun a _ => ?_).trans (by simp [pow_succ']))
    --> a : ℕ;  x✝ : a ∈ range 3  ⊢ |sgn (a / 2) * dots ψ M (w + (a + 1) • f)| ≤ 3 ^ M.card
    rw [abs_mul, sgn_eq, abs_neg_one_pow, one_mul]
    --> ⊢ |dots ψ M (w + (a + 1) • f)| ≤ 3 ^ M.card
    exact ih _

lemma dots_expand (f : ℕ → Λ → ℕ) (k : ℕ) : ∀ w, dots ψ ((Multiset.range k).map f) w =
    ∑ u ∈ range (3 ^ k), sgn (∑ i ∈ range k, trit u i / 2) * ev ψ (str (w + ∑ i ∈ range k, (trit u i + 1) • f i)) := by
  induction k with
  --> ⊢ ∀ (w : Λ → ℕ), dots ψ (Multiset.map f (Multiset.range 0)) w = ∑ u ∈ range (3 ^ 0), sgn (∑ i ∈ range 0, trit u i / 2) * (ev ψ) (str (w + ∑ i ∈ range 0, (trit u i + 1) • f i))
  | zero => simp [dots, sgn]
  | succ k ih =>
    --> ih : ∀ (w : Λ → ℕ), dots ψ (Multiset.map f (Multiset.range k)) w = ∑ u ∈ range (3 ^ k), sgn (∑ i ∈ range k, trit u i / 2) * (ev ψ) (str (w + ∑ i ∈ range k, (trit u i + 1) • f i))
    --> ⊢ ∀ (w : Λ → ℕ), dots ψ (Multiset.map f (Multiset.range (k + 1))) w = ∑ u ∈ range (3 ^ (k + 1)), sgn (∑ i ∈ range (k + 1), trit u i / 2) * (ev ψ) (str (w + ∑ i ∈ range (k + 1), (trit u i + 1) • f i))
    intro w
    --> w : Λ → ℕ
    rw [Multiset.range_succ, Multiset.map_cons, dots_cons, insertDot, pow_succ', sum_grid]
    --> ⊢ ∑ a ∈ range 3, sgn (a / 2) * dots ψ (Multiset.map f (Multiset.range k)) (w + (a + 1) • f k) = ∑ a ∈ range 3, ∑ i ∈ range (3 ^ k), sgn (∑ i_1 ∈ range (k + 1), trit (a * 3 ^ k + i) i_1 / 2) * (ev ψ) (str (w + ∑ i_1 ∈ range (k + 1), (trit (a * 3 ^ k + i) i_1 + 1) • f i_1))
    refine sum_ext fun a ha => ?_
    --> a : ℕ;  ha : a < 3
    --> ⊢ sgn (a / 2) * dots ψ (Multiset.map f (Multiset.range k)) (w + (a + 1) • f k) = ∑ i ∈ range (3 ^ k), sgn (∑ i_1 ∈ range (k + 1), trit (a * 3 ^ k + i) i_1 / 2) * (ev ψ) (str (w + ∑ i_1 ∈ range (k + 1), (trit (a * 3 ^ k + i) i_1 + 1) • f i_1))
    rw [ih, mul_sum]
    --> ⊢ ∑ i ∈ range (3 ^ k), sgn (a / 2) * (sgn (∑ i_1 ∈ range k, trit i i_1 / 2) * (ev ψ) (str (w + (a + 1) • f k + ∑ i_1 ∈ range k, (trit i i_1 + 1) • f i_1))) = …
    refine sum_ext fun v hv => ?_
    --> v : ℕ;  hv : v < 3 ^ k
    --> ⊢ sgn (a / 2) * (sgn (∑ i ∈ range k, trit v i / 2) * (ev ψ) (str (w + (a + 1) • f k + ∑ i ∈ range k, (trit v i + 1) • f i))) = sgn (∑ i ∈ range (k + 1), trit (a * 3 ^ k + v) i / 2) * (ev ψ) (str (w + ∑ i ∈ range (k + 1), (trit (a * 3 ^ k + v) i + 1) • f i))
    have top : trit (a * 3 ^ k + v) k = a := by rw [trit, grid_div a hv, Nat.mod_eq_of_lt ha]
    have low : ∀ i < k, trit (a * 3 ^ k + v) i = trit v i := fun i hi => by
      --> i : ℕ;  hi : i < k  ⊢ trit (a * 3 ^ k + v) i = trit v i
      obtain ⟨d, rfl⟩ := Nat.exists_eq_add_of_lt hi
      --> d : ℕ
      --> ih : ∀ (w : Λ → ℕ), dots ψ (Multiset.map f (Multiset.range (i + d + 1))) w = ∑ u ∈ range (3 ^ (i + d + 1)), sgn (∑ i ∈ range (i + d + 1), trit u i / 2) * (ev ψ) (str (w + ∑ i ∈ range (i + d + 1), (trit u i + 1) • f i))
      --> hv : v < 3 ^ (i + d + 1);  top : trit (a * 3 ^ (i + d + 1) + v) (i + d + 1) = a;  hi : i < i + d + 1
      --> ⊢ trit (a * 3 ^ (i + d + 1) + v) i = trit v i
      rw [trit, trit, show a * 3 ^ (i + d + 1) = 3 ^ i * (3 * (a * 3 ^ d)) by ring, Nat.mul_add_div (by positivity), Nat.mul_add_mod]
    rw [sum_range_succ, sum_range_succ, top, sum_ext (f := fun i => trit (a * 3 ^ k + v) i / 2) fun i hi => by rw [low i hi],
      sum_ext (f := fun i => (trit (a * 3 ^ k + v) i + 1) • f i) fun i hi => by rw [low i hi], sgn_add, add_right_comm, add_assoc]
    --> ⊢ sgn (a / 2) * (sgn (∑ i ∈ range k, trit v i / 2) * (ev ψ) (str (w + (∑ i ∈ range k, (trit v i + 1) • f i + (a + 1) • f k)))) = sgn (∑ i ∈ range k, trit v i / 2) * sgn (a / 2) * (ev ψ) (str (w + (∑ i ∈ range k, (trit v i + 1) • f i + (a + 1) • f k)))
    ring

/-! ### The operators of the basis, and their products -/

def oper (d : ℕ) (x : ℕ → Λ) : Operator Λ := ∑ u ∈ range (nStr d), sgn (strNeg d u) • str (word d x (dig (strCode d u)))

lemma oper_reorder (F : Facts) {d i : ℕ} (hd : d < 9) (hi : i < nRo d) (x : ℕ → Λ) :
    oper d x = sgn (roNeg d i) • oper d fun l => x (ro d i l) := by
  obtain ⟨h1, h2⟩ := F.2.1 d hd i hi
  --> h1 : ∀ l < d, ro d i l < d
  --> h2 : ∀ u < nStr d, roTo d i u < nStr d ∧ (∀ v < u, roTo d i v ≠ roTo d i u) ∧ sgn (strNeg d (roTo d i u)) = sgn (roNeg d i) * sgn (strNeg d u) ∧ ∀ j < d, dig (strCode d (roTo d i u)) j = ∑ l ∈ range d, if ro d i l = j then dig (strCode d u) l else 0
  rw [oper, oper, smul_sum, sum_perm _ (roTo d i) (fun u hu => (h2 u hu).1) fun u hu => (h2 u hu).2.1]
  --> ⊢ ∑ u ∈ range (nStr d), sgn (strNeg d (roTo d i u)) • str (word d x (dig (strCode d (roTo d i u)))) = ∑ x_1 ∈ range (nStr d), sgn (roNeg d i) • sgn (strNeg d x_1) • str (word d (fun l => x (ro d i l)) (dig (strCode d x_1)))
  refine sum_ext fun u hu => ?_
  --> u : ℕ;  hu : u < nStr d
  --> ⊢ … = sgn (roNeg d i) • sgn (strNeg d u) • str (word d (fun l => x (ro d i l)) (dig (strCode d u)))
  rw [(h2 u hu).2.2.1, mul_smul, word_relabel (x := fun l => x (ro d i l)) (e := x) h1 (fun _ _ => rfl) (h2 u hu).2.2.2]

lemma shape_product (F : Facts) {s : ℕ} (hs : s < nShapes) {e x y : ℕ → Λ} (he : ∀ j < shN s, ∀ i < j, e i ≠ e j)
    (hx : ∀ l < shA s, x l = e l) (hy : ∀ l < shB s, y l = e (shLab s l)) :
    ev ψ ((oper (shA s) x)ᴴ * oper (shB s) y) = ∑ t ∈ range (shLen s), ((tC (shOff s + t) : ℝ) - 1024) *
      dots ψ ((Multiset.range (tK (shOff s + t))).map fun i => both (e (tP (shOff s + t) i)) (e (tQ (shOff s + t) i))) 0 := by
  obtain ⟨hn, hl, ha, hb, hc, ht, herr⟩ := F.2.2.1 s hs
  --> hn : shA s ≤ shN s;  hl : ∀ l < shB s, shLab s l < shN s
  --> ha : ∀ u < nStr (shA s), ∀ j < shN s, dig (strCode (shA s) u) j = ∑ l ∈ range (shA s), if l = j then dig (strCode (shA s) u) l else 0
  --> hb : ∀ v < nStr (shB s), ∀ j < shN s, dig (bCode s v) j = ∑ l ∈ range (shB s), if shLab s l = j then dig (strCode (shB s) v) l else 0
  --> hc : ∀ u < nStr (shA s), ∀ v < nStr (shB s), ∀ j < shN s, dig (lCode s u v) j = pauliProduct (dig (strCode (shA s) u) j) (dig (bCode s v) j)
  --> ht : ∀ t < shLen s, tC (shOff s + t) ≤ 2048 ∧ (∀ i < tK (shOff s + t), tP (shOff s + t) i < shN s ∧ tQ (shOff s + t) i < shN s) ∧ ∀ u < 3 ^ tK (shOff s + t), rIndex (shOff s + t) (rCode (shOff s + t) u) = u ∧ ∀ j < shN s, dig (rCode (shOff s + t) u) j = ∑ i ∈ range (tK (shOff s + t)), (trit u i + 1) * ((if tP (shOff s + t) i = j then 1 else 0) + if tQ (shOff s + t) i = j then 1 else 0)
  --> herr : shapeErrors s = 0
  let f := fun c => ev ψ (str (word (shN s) e (dig c)))
  calc _ = ∑ u ∈ range (nStr (shA s)), ∑ v ∈ range (nStr (shB s)), lCoef s u v * f (lCode s u v) := ?_
    _ = ∑ t ∈ range (shLen s), ∑ u ∈ range (3 ^ tK (shOff s + t)), rCoef (shOff s + t) u * f (rCode (shOff s + t) u) := ?_
    _ = _ := ?_
  --> ⊢ … = ∑ u ∈ range (nStr (shA s)), ∑ v ∈ range (nStr (shB s)), lCoef s u v * f (lCode s u v)
  · rw [oper, oper, ev_expand]
    --> ⊢ ∑ i ∈ range (nStr (shA s)), ∑ j ∈ range (nStr (shB s)), sgn (strNeg (shA s) i) * sgn (strNeg (shB s) j) * (ev ψ) ((str (word (shA s) x (dig (strCode (shA s) i))))ᴴ * str (word (shB s) y (dig (strCode (shB s) j)))) = …
    refine sum_ext fun u hu => sum_ext fun v hv => ?_
    --> u : ℕ;  hu : u < nStr (shA s);  v : ℕ;  hv : v < nStr (shB s)
    --> ⊢ sgn (strNeg (shA s) u) * sgn (strNeg (shB s) v) * (ev ψ) ((str (word (shA s) x (dig (strCode (shA s) u))))ᴴ * str (word (shB s) y (dig (strCode (shB s) v)))) = lCoef s u v * f (lCode s u v)
    rw [word_relabel (lab := fun l => l) (fun l h => h.trans_le hn) hx (ha u hu), word_relabel hl hy (hb v hv)]
    --> ⊢ … * (ev ψ) ((str (word (shN s) e (dig (strCode (shA s) u))))ᴴ * str (word (shN s) e (dig (bCode s v)))) = lCoef s u v * f (lCode s u v)
    have p := ev_str_mul ψ he (hc u hu v hv)
    --> p : (ev ψ) ((str (word (shN s) e (dig (strCode (shA s) u))))ᴴ * str (word (shN s) e (dig (bCode s v)))) = sgn (stringSign (shN s) (strCode (shA s) u) (bCode s v)) * (ev ψ) (str (word (shN s) e (dig (lCode s u v))))
    have q := ev_str_mul ψ he (a := bCode s v) (b := strCode (shA s) u) (c := lCode s u v) fun j hj => by
      --> j : ℕ;  hj : j < shN s
      --> ⊢ dig (lCode s u v) j = pauliProduct (dig (bCode s v) j) (dig (strCode (shA s) u) j)
      simp only [hc u hu v hv j hj, pauliProduct, add_comm]
    --> q : (ev ψ) ((str (word (shN s) e (dig (bCode s v))))ᴴ * str (word (shN s) e (dig (strCode (shA s) u)))) = sgn (stringSign (shN s) (bCode s v) (strCode (shA s) u)) * (ev ψ) (str (word (shN s) e (dig (lCode s u v))))
    rw [← ev_star, Matrix.conjTranspose_mul, Matrix.conjTranspose_conjTranspose] at q
    --> q : (ev ψ) ((str …)ᴴ * str (word (shN s) e (dig (bCode s v)))) = …
    simp only [lCoef, f]
    --> ⊢ … = sgn (strNeg (shA s) u) * sgn (strNeg (shB s) v) * ((sgn (stringSign (shN s) (strCode (shA s) u) (bCode s v)) + sgn (stringSign (shN s) (bCode s v) (strCode (shA s) u))) / 2) * (ev ψ) (str (word (shN s) e (dig (lCode s u v))))
    linear_combination sgn (strNeg (shA s) u) * sgn (strNeg (shB s) v) / 2 * (p + q)
  --> ⊢ ∑ u ∈ range (nStr (shA s)), ∑ v ∈ range (nStr (shB s)), lCoef s u v * f (lCode s u v) = ∑ t ∈ range (shLen s), ∑ u ∈ range (3 ^ tK (shOff s + t)), rCoef (shOff s + t) u * f (rCode (shOff s + t) u)
  · rw [sum_sigma', sum_sigma']
    --> ⊢ ∑ x ∈ (range (nStr (shA s))).sigma fun u => range (nStr (shB s)), lCoef s x.fst x.snd * f (lCode s x.fst x.snd) = ∑ x ∈ (range (shLen s)).sigma fun t => range (3 ^ tK (shOff s + t)), rCoef (shOff s + x.fst) x.snd * f (rCode (shOff s + x.fst) x.snd)
    refine same_coefs _ _ _ _ _ _ f fun c hc => ?_
    --> c : ℕ
    --> hc : c ∈ image (fun x => lCode s x.fst x.snd) ((range (nStr (shA s))).sigma fun u => range (nStr (shB s))) ∪ image (fun x => rCode (shOff s + x.fst) x.snd) ((range (shLen s)).sigma fun t => range (3 ^ tK (shOff s + t)))
    --> ⊢ (∑ i ∈ …, if lCode s i.fst i.snd = c then lCoef s i.fst i.snd else 0) = ∑ j ∈ …, if rCode (shOff s + j.fst) j.snd = c then rCoef (shOff s + j.fst) j.snd else 0
    unfold shapeErrors at herr
    extract_lets -underBinder na nb lhs wrong at herr
    --> na nb : ℕ;  lhs : ℕ → ℕ → ℕ;  wrong : ℕ → ℕ
    --> herr : ∑ u ∈ range na, ∑ v ∈ range nb, wrong (lhs u v) + ∑ t ∈ range (shLen s), ∑ u ∈ range (3 ^ tK (shOff s + t)), wrong (rCode (shOff s + t) u) = 0
    have h : wrong c = 0 := by
      simp only [Nat.add_eq_zero_iff, sum_eq_zero_iff] at herr
      --> herr : (∀ i ∈ range na, ∀ i_1 ∈ range nb, wrong (lhs i i_1) = 0) ∧ ∀ i ∈ range (shLen s), ∀ i_1 ∈ range (3 ^ tK (shOff s + i)), wrong (rCode (shOff s + i) i_1) = 0
      simp only [mem_union, mem_image, mem_sigma] at hc
      --> hc : (∃ a, (a.fst ∈ range (nStr (shA s)) ∧ a.snd ∈ range (nStr (shB s))) ∧ lCode s a.fst a.snd = c) ∨ ∃ a, (a.fst ∈ range (shLen s) ∧ a.snd ∈ range (3 ^ tK (shOff s + a.fst))) ∧ rCode (shOff s + a.fst) a.snd = c
      rcases hc with ⟨i, hi, rfl⟩ | ⟨i, hi, rfl⟩
      --> hc : ∀ u < nStr (shA s), ∀ v < nStr (shB s), ∀ j < shN s, dig (lCode s u v) j = pauliProduct (dig (strCode (shA s) u) j) (dig (bCode s v) j)
      --> i : (_ : ℕ) × ℕ;  hi : i.fst ∈ range (nStr (shA s)) ∧ i.snd ∈ range (nStr (shB s))
      --> ⊢ wrong (lCode s i.fst i.snd) = 0
      exacts [herr.1 _ hi.1 _ hi.2, herr.2 _ hi.1 _ hi.2]
    simp only [wrong, no_error, lhs, na, nb] at h
    --> h : (∑ x ∈ range (nStr (shA s)), if (∑ x_1 ∈ range (nStr (shB s)), if lCode s x x_1 = c then 1 else 0) = 0 then 0 else ∑ x_1 ∈ range (nStr (shB s)), if lCode s x x_1 = c then lCoef s x x_1 else 0) = ∑ t ∈ range (shLen s), rPart (shOff s + t) c
    simp only [sum_sigma]
    --> ⊢ (∑ x ∈ range (nStr (shA s)), ∑ x_1 ∈ range (nStr (shB s)), if lCode s x x_1 = c then lCoef s x x_1 else 0) = ∑ x ∈ range (shLen s), ∑ x_1 ∈ range (3 ^ tK (shOff s + x)), if rCode (shOff s + x) x_1 = c then rCoef (shOff s + x) x_1 else 0
    refine (sum_ext fun u _ => ?_).trans (h.trans (sum_ext fun t h => ?_))
    --> u : ℕ;  x✝ : u < nStr (shA s)
    --> ⊢ (∑ x ∈ range (nStr (shB s)), if lCode s u x = c then lCoef s u x else 0) = if (∑ x ∈ range (nStr (shB s)), if lCode s u x = c then 1 else 0) = 0 then 0 else ∑ x ∈ range (nStr (shB s)), if lCode s u x = c then lCoef s u x else 0
    · split
      --> h✝ : (∑ x ∈ range (nStr (shB s)), if lCode s u x = c then 1 else 0) = 0
      --> ⊢ (∑ x ∈ range (nStr (shB s)), if lCode s u x = c then lCoef s u x else 0) = 0
      · next z => exact sum_eq_zero fun v hv => if_neg (by simpa using sum_eq_zero_iff.1 z v hv)
      --> h✝ : ¬(∑ x ∈ range (nStr (shB s)), if lCode s u x = c then 1 else 0) = 0
      --> ⊢ (∑ x ∈ range (nStr (shB s)), if lCode s u x = c then lCoef s u x else 0) = ∑ x ∈ range (nStr (shB s)), if lCode s u x = c then lCoef s u x else 0
      · rfl
    --> t : ℕ;  h : t < shLen s
    --> ⊢ rPart (shOff s + t) c = ∑ x ∈ range (3 ^ tK (shOff s + t)), if rCode (shOff s + t) x = c then rCoef (shOff s + t) x else 0
    · have inv := fun u hu => ((ht t h).2.2 u hu).1
      --> inv : ∀ u < 3 ^ tK (shOff s + t), rIndex (shOff s + t) (rCode (shOff s + t) u) = u
      simp only [rPart]
      --> ⊢ (if rIndex (shOff s + t) c < 3 ^ tK (shOff s + t) ∧ rCode (shOff s + t) (rIndex (shOff s + t) c) = c then rCoef (shOff s + t) (rIndex (shOff s + t) c) else 0) = …
      split
      --> h✝ : rIndex (shOff s + t) c < 3 ^ tK (shOff s + t) ∧ rCode (shOff s + t) (rIndex (shOff s + t) c) = c
      --> ⊢ rCoef (shOff s + t) (rIndex (shOff s + t) c) = ∑ x ∈ range (3 ^ tK (shOff s + t)), if rCode (shOff s + t) x = c then rCoef (shOff s + t) x else 0
      · next z =>
        --> z : rIndex (shOff s + t) c < 3 ^ tK (shOff s + t) ∧ rCode (shOff s + t) (rIndex (shOff s + t) c) = c
        rw [sum_eq_single_of_mem _ (mem_range.2 z.1), if_pos z.2]
        --> ⊢ ∀ b ∈ range (3 ^ tK (shOff s + t)), b ≠ rIndex (shOff s + t) c → (if rCode (shOff s + t) b = c then rCoef (shOff s + t) b else 0) = 0
        exact fun u hu ne => if_neg fun q => ne (by rw [← q, inv u (mem_range.1 hu)])
      --> h✝ : ¬(rIndex (shOff s + t) c < 3 ^ tK (shOff s + t) ∧ rCode (shOff s + t) (rIndex (shOff s + t) c) = c)
      --> ⊢ 0 = ∑ x ∈ range (3 ^ tK (shOff s + t)), if rCode (shOff s + t) x = c then rCoef (shOff s + t) x else 0
      · next z =>
        --> z : ¬(rIndex (shOff s + t) c < 3 ^ tK (shOff s + t) ∧ rCode (shOff s + t) (rIndex (shOff s + t) c) = c)
        exact (sum_eq_zero fun u hu => if_neg fun q => z (by rw [← q, inv u (mem_range.1 hu)]; exact ⟨mem_range.1 hu, rfl⟩)).symm
  --> ⊢ ∑ t ∈ range (shLen s), ∑ u ∈ range (3 ^ tK (shOff s + t)), rCoef (shOff s + t) u * f (rCode (shOff s + t) u) = …
  · refine sum_ext fun t h => ?_
    --> t : ℕ;  h : t < shLen s
    --> ⊢ ∑ u ∈ range (3 ^ tK (shOff s + t)), rCoef (shOff s + t) u * f (rCode (shOff s + t) u) = (↑(tC (shOff s + t)) - 1024) * dots ψ (Multiset.map (fun i => both (e (tP (shOff s + t) i)) (e (tQ (shOff s + t) i))) (Multiset.range (tK (shOff s + t)))) 0
    rw [dots_expand, mul_sum]
    --> ⊢ … = ∑ i ∈ range (3 ^ tK (shOff s + t)), (↑(tC (shOff s + t)) - 1024) * (sgn (∑ i_1 ∈ range (tK (shOff s + t)), trit i i_1 / 2) * (ev ψ) (str (0 + ∑ i_1 ∈ range (tK (shOff s + t)), (trit i i_1 + 1) • both (e (tP (shOff s + t) i_1)) (e (tQ (shOff s + t) i_1)))))
    refine sum_ext fun u hu => ?_
    --> u : ℕ;  hu : u < 3 ^ tK (shOff s + t)
    --> ⊢ … = (↑(tC (shOff s + t)) - 1024) * (sgn (∑ i ∈ range (tK (shOff s + t)), trit u i / 2) * (ev ψ) (str (0 + ∑ i ∈ range (tK (shOff s + t)), (trit u i + 1) • both (e (tP (shOff s + t) i)) (e (tQ (shOff s + t) i)))))
    simp only [rCoef, f, mul_assoc, zero_add]
    --> ⊢ (↑(tC (shOff s + t)) - 1024) * (… * (ev ψ) (str (word (shN s) e (dig (rCode (shOff s + t) u))))) = (↑(tC (shOff s + t)) - 1024) * (sgn (∑ i ∈ range (tK (shOff s + t)), trit u i / 2) * (ev ψ) (str (∑ i ∈ range (tK (shOff s + t)), …)))
    congr 4
    --> ⊢ word (shN s) e (dig (rCode (shOff s + t) u)) = ∑ i ∈ range (tK (shOff s + t)), …
    rw [word, sum_ext (n := shN s) fun j hj => by rw [((ht t h).2.2 u hu).2 j hj, sum_smul], sum_comm]
    --> ⊢ ∑ y ∈ range (tK (shOff s + t)), ∑ x ∈ range (shN s), ((trit u y + 1) * ((if tP (shOff s + t) y = x then 1 else 0) + if tQ (shOff s + t) y = x then 1 else 0)) • Pi.single (e x) 1 = …
    refine sum_ext fun i hi => ?_
    --> i : ℕ;  hi : i < tK (shOff s + t)
    --> ⊢ ∑ x ∈ range (shN s), ((trit u i + 1) * ((if tP (shOff s + t) i = x then 1 else 0) + if tQ (shOff s + t) i = x then 1 else 0)) • Pi.single (e x) 1 = …
    simp only [mul_smul, ← smul_sum]
    --> ⊢ (trit u i + 1) • ∑ x ∈ range (shN s), … • Pi.single (e x) 1 = …
    congr 1
    --> ⊢ ∑ x ∈ range (shN s), ((if tP (shOff s + t) i = x then 1 else 0) + if tQ (shOff s + t) i = x then 1 else 0) • Pi.single (e x) 1 = both (e (tP (shOff s + t) i)) (e (tQ (shOff s + t) i))
    simp only [add_smul, ite_smul, one_smul, zero_smul, sum_add_distrib, sum_ite_eq, mem_range, (ht t h).2.1 i hi, if_true, both]

lemma exchange_eq {x y : Λ} (h : x ≠ y) : ev ψ (exchange x y) = dots ψ {both x y} 0 / 4 := by
  have one : ∀ a (x : Λ), spin a x = kron fun z => if z = x then spinMatrix a else 1 := by
    intro a x
    --> h : x✝ ≠ y;  a : Fin 3
    ext s t
    --> s t : Λ → Fin 2  ⊢ spin a x s t = kron (fun z => if z = x then spinMatrix a else 1) s t
    simp only [spin, kron, Matrix.of_apply]
    --> ⊢ (if ∀ (y : Λ), y ≠ x → s y = t y then spinMatrix a (s x) (t x) else 0) = ∏ x_1, (if x_1 = x then spinMatrix a else 1) (s x_1) (t x_1)
    split
    --> h✝ : ∀ (y : Λ), y ≠ x → s y = t y
    --> ⊢ spinMatrix a (s x) (t x) = ∏ x_1, (if x_1 = x then spinMatrix a else 1) (s x_1) (t x_1)
    · next q => rw [Fintype.prod_eq_single x fun z hz => by rw [if_neg hz, q z hz, Matrix.one_apply_eq], if_pos rfl]
    --> h✝ : ¬∀ (y : Λ), y ≠ x → s y = t y
    --> ⊢ 0 = ∏ x_1, (if x_1 = x then spinMatrix a else 1) (s x_1) (t x_1)
    · next q =>
      --> q : ¬∀ (y : Λ), y ≠ x → s y = t y
      obtain ⟨z, hz, ne⟩ : ∃ z, z ≠ x ∧ s z ≠ t z := by simpa using q
      exact (prod_eq_zero (mem_univ z) (by simp [hz, ne])).symm
  have two : ∀ a (c : ℂ) (n : ℕ) (r : ℝ), spinMatrix a = c • pm n → c ^ 2 = r → spin a x * spin a y = r • str (n • both x y) := by
    intro a c n r e hr
    --> a : Fin 3;  c : ℂ;  n : ℕ;  r : ℝ;  e : spinMatrix a = c • pm n;  hr : c ^ 2 = ↑r
    have : (fun z => (if z = x then spinMatrix a else 1) * if z = y then spinMatrix a else 1) =
        fun z => c ^ both x y z • pm ((n • both x y) z) := by
      funext z
      --> z : Λ  ⊢ ((if z = x then spinMatrix a else 1) * if z = y then spinMatrix a else 1) = …
      by_cases p : z = x
      --> p : z = x
      · simp [p, h, both, e]
      --> p : ¬z = x
      · by_cases q : z = y
        --> q : z = y
        · simp [q, h.symm, both, e]
        --> q : ¬z = y
        · simp [p, q, both, pm]
    rw [one, one, kron_mul, this, kron_smul, prod_pow_eq_pow_sum, show ∑ z, both x y z = 2 by simp [both, sum_add_distrib], hr]
    --> ⊢ (↑r • kron fun z => pm ((n • both x y) z)) = r • str (n • both x y)
    rfl
  rw [exchange, Fin.sum_univ_three, two 0 (1 / 2) 1 (1 / 4), two 1 (Complex.I / 2) 3 (-1 / 4), two 2 (1 / 2) 2 (1 / 4)]
  --> ⊢ (ev ψ) ((1 / 4) • str (1 • both x y) + (-1 / 4) • str (3 • both x y) + (1 / 4) • str (2 • both x y)) = dots ψ {both x y} 0 / 4
  · simp only [map_add, map_smul, dots, Multiset.foldr_singleton, insertDot, sum_range_succ, sum_range_zero, zero_add, sgn_eq, smul_eq_mul]
    --> ⊢ 1 / 4 * (ev ψ) (str (1 • both x y)) + -1 / 4 * (ev ψ) (str (3 • both x y)) + 1 / 4 * (ev ψ) (str (2 • both x y)) = ((-1) ^ (0 / 2) * (ev ψ) (str (1 • both x y)) + (-1) ^ (1 / 2) * (ev ψ) (str ((1 + 1) • both x y)) + (-1) ^ (2 / 2) * (ev ψ) (str ((2 + 1) • both x y))) / 4
    norm_num
    --> ⊢ 1 / 4 * (ev ψ) (str (both x y)) + -(1 / 4 * (ev ψ) (str (3 * both x y))) + 1 / 4 * (ev ψ) (str (2 * both x y)) = ((ev ψ) (str (both x y)) + (ev ψ) (str (2 * both x y)) + -(ev ψ) (str (3 * both x y))) / 4
    ring
  --> ⊢ spinMatrix 2 = (1 / 2) • pm 2
  all_goals norm_num [spinMatrix, pm, div_pow, neg_div]
  --> ⊢ ![!![0, 1 / 2; 1 / 2, 0], !![0, -(Complex.I / 2); Complex.I / 2, 0], !![1 / 2, 0; 0, -(1 / 2)]] 2 = !![1 / 2, 0; 0, -(1 / 2)]
  all_goals simp

end Strings

/-! ### The lattice and its symmetries -/

abbrev Pt := ℤ × ℤ

def lin (g : ℕ) (p : Pt) : Pt := (((ma g : ℤ) - 1) * p.1 + ((mb g : ℤ) - 1) * p.2, ((mc g : ℤ) - 1) * p.1 + ((md g : ℤ) - 1) * p.2)

lemma lin_compose {g h : ℕ} (hg : g < ng) (hh : h < ng) (p : Pt) : lin (compose g h) p = lin g (lin h p) := by
  have key : ∀ g < ng, ∀ h < ng, lin (compose g h) (1, 0) = lin g (lin h (1, 0)) ∧ lin (compose g h) (0, 1) = lin g (lin h (0, 1)) := by
    decide +kernel
  have := key g hg h hh
  --> this : lin (compose g h) (1, 0) = lin g (lin h (1, 0)) ∧ lin (compose g h) (0, 1) = lin g (lin h (0, 1))
  simp only [lin, Prod.mk.injEq] at this ⊢
  --> ⊢ (↑(ma (compose g h)) - 1) * p.1 + (↑(mb (compose g h)) - 1) * p.2 = (↑(ma g) - 1) * ((↑(ma h) - 1) * p.1 + (↑(mb h) - 1) * p.2) + (↑(mb g) - 1) * ((↑(mc h) - 1) * p.1 + (↑(md h) - 1) * p.2) ∧ (↑(mc (compose g h)) - 1) * p.1 + (↑(md (compose g h)) - 1) * p.2 = (↑(mc g) - 1) * ((↑(ma h) - 1) * p.1 + (↑(mb h) - 1) * p.2) + (↑(md g) - 1) * ((↑(mc h) - 1) * p.1 + (↑(md h) - 1) * p.2)
  exact ⟨by linear_combination p.1 * this.1.1 + p.2 * this.2.1, by linear_combination p.1 * this.1.2 + p.2 * this.2.2⟩

lemma compose_lt : ∀ g < ng, ∀ h < ng, compose g h < ng := by decide +kernel

lemma compose_facts : ∀ g < ng, ∀ h < ng, ∀ k < ng, compose (compose g h) k = compose g (compose h k) ∧
    (k < h → compose g k ≠ compose g h ∧ compose k g ≠ compose h g) := by decide +kernel

lemma sum_left {k : ℕ} (hk : k < ng) (f : ℕ → ℝ) : ∑ g ∈ range ng, f g = ∑ g ∈ range ng, f (compose k g) :=
  sum_perm _ _ (compose_lt k hk) (fun u hu v hv => ((compose_facts k hk u hu v (hv.trans hu)).2 hv).1) f

lemma sum_right {k : ℕ} (hk : k < ng) (f : ℕ → ℝ) : ∑ g ∈ range ng, f g = ∑ g ∈ range ng, f (compose g k) :=
  sum_perm _ (compose · k) (fun g hg => compose_lt g hg k hk) (fun u hu v hv => ((compose_facts k hk u hu v (hv.trans hu)).2 hv).2) f

def point (u : ℕ) : Pt := ((sx 0 u : ℤ) - 16, (sy 0 u : ℤ) - 16)

lemma lin_point (F : Facts) {g u : ℕ} (hg : g < ng) (hu : u < 256) : lin g (point u) = ((sx g u : ℤ) - 16, (sy g u : ℤ) - 16) := by
  obtain ⟨-, -, -, a, b, -⟩ := F.1 g hg u hu
  --> a : sx g u + sx 0 u + sy 0 u + 16 * (ma g + mb g) = ma g * sx 0 u + mb g * sy 0 u + 48
  --> b : sy g u + sx 0 u + sy 0 u + 16 * (mc g + md g) = mc g * sx 0 u + md g * sy 0 u + 48
  zify at a b
  --> a : ↑(sx g u) + ↑(sx 0 u) + ↑(sy 0 u) + 16 * (↑(ma g) + ↑(mb g)) = ↑(ma g) * ↑(sx 0 u) + ↑(mb g) * ↑(sy 0 u) + 48
  --> b : ↑(sy g u) + ↑(sx 0 u) + ↑(sy 0 u) + 16 * (↑(mc g) + ↑(md g)) = ↑(mc g) * ↑(sx 0 u) + ↑(md g) * ↑(sy 0 u) + 48
  simp only [lin, point, Prod.mk.injEq]
  --> ⊢ (↑(ma g) - 1) * (↑(sx 0 u) - 16) + (↑(mb g) - 1) * (↑(sy 0 u) - 16) = ↑(sx g u) - 16 ∧ (↑(mc g) - 1) * (↑(sx 0 u) - 16) + (↑(md g) - 1) * (↑(sy 0 u) - 16) = ↑(sy g u) - 16
  exact ⟨by linear_combination -a, by linear_combination -b⟩

variable {L : ℕ} [NeZero L] (ψ : (Site L → Fin 2) → ℂ)

/-- Wraps the plane around the torus, with the origin at the centre of hexagon `t`. -/
def wrap (t : ZMod L × ZMod L) (p : Pt) : Site L :=
  (t.1 + (((p.1 + 1) / 2 : ℤ) : ZMod L), t.2 + (((p.2 + 1) / 2 : ℤ) : ZMod L), if p.1 % 2 = 0 then 1 else if p.2 % 2 = 0 then 2 else 0)

def place (g : ℕ) (t : ZMod L × ZMod L) (p : Pt) : Site L := wrap t (lin g p)

def motion (h : ℕ) (v p : Pt) : Pt := ((lin h p).1 + 2 * v.1, (lin h p).2 + 2 * v.2)

lemma place_motion {g h : ℕ} (hg : g < ng) (hh : h < ng) (t : ZMod L × ZMod L) (v p : Pt) :
    place g t (motion h v p) = place (compose g h) (t + (((lin g v).1 : ZMod L), ((lin g v).2 : ZMod L))) p := by
  have a : lin g (motion h v p) = ((lin g (lin h p)).1 + 2 * (lin g v).1, (lin g (lin h p)).2 + 2 * (lin g v).2) := by
    simp only [lin, motion, Prod.mk.injEq]
    constructor <;> ring
  have b : ∀ x y : ℤ, (x + 2 * y + 1) / 2 = y + (x + 1) / 2 := by omega
  rw [place, place, a, lin_compose hg hh]
  --> ⊢ wrap t ((lin g (lin h p)).1 + 2 * (lin g v).1, (lin g (lin h p)).2 + 2 * (lin g v).2) = wrap (t + (↑(lin g v).1, ↑(lin g v).2)) (lin g (lin h p))
  simp only [wrap, b, Int.add_mul_emod_self_left, Int.cast_add, Prod.fst_add, Prod.snd_add, ← add_assoc]

lemma place_inj (F : Facts) (hL : 32 ≤ L) {g u v : ℕ} (hg : g < ng) (hu : u < 256) (hv : v < 256) (t : ZMod L × ZMod L)
    (h : place g t (point u) = place g t (point v)) : u = v := by
  have near : ∀ a b : ℤ, (a : ZMod L) = b → a - b < 32 → b - a < 32 → a = b := fun a b e p q => by
    --> a b : ℤ;  e : ↑a = ↑b;  p : a - b < 32;  q : b - a < 32  ⊢ a = b
    have := Int.eq_zero_of_abs_lt_dvd ((ZMod.intCast_eq_intCast_iff_dvd_sub a b L).1 e) (abs_lt.2 ⟨by omega, by omega⟩)
    --> this : b - a = 0
    omega
  obtain ⟨a1, a2, a3, -, -, a4⟩ := F.1 g hg u hu
  --> a1 : sx g u < 32;  a2 : sy g u < 32;  a3 : sx g u % 2 = 1 ∨ sy g u % 2 = 1
  --> a4 : ∀ v < 256, u = v ∨ sx g u ≠ sx g v ∨ sy g u ≠ sy g v
  obtain ⟨b1, b2, b3, -⟩ := F.1 g hg v hv
  --> b1 : sx g v < 32;  b2 : sy g v < 32;  b3 : sx g v % 2 = 1 ∨ sy g v % 2 = 1
  have a5 := a4 v hv
  --> a5 : u = v ∨ sx g u ≠ sx g v ∨ sy g u ≠ sy g v
  simp only [place, lin_point F hg hu, lin_point F hg hv, wrap, Prod.mk.injEq, add_right_inj] at h
  --> h : ↑((↑(sx g u) - 16 + 1) / 2) = ↑((↑(sx g v) - 16 + 1) / 2) ∧ ↑((↑(sy g u) - 16 + 1) / 2) = ↑((↑(sy g v) - 16 + 1) / 2) ∧ (if (↑(sx g u) - 16) % 2 = 0 then 1 else if (↑(sy g u) - 16) % 2 = 0 then 2 else 0) = if (↑(sx g v) - 16) % 2 = 0 then 1 else if (↑(sy g v) - 16) % 2 = 0 then 2 else 0
  obtain ⟨h1, h2, h3⟩ := h
  --> h1 : ↑((↑(sx g u) - 16 + 1) / 2) = ↑((↑(sx g v) - 16 + 1) / 2)
  --> h2 : ↑((↑(sy g u) - 16 + 1) / 2) = ↑((↑(sy g v) - 16 + 1) / 2)
  --> h3 : (if (↑(sx g u) - 16) % 2 = 0 then 1 else if (↑(sy g u) - 16) % 2 = 0 then 2 else 0) = if (↑(sx g v) - 16) % 2 = 0 then 1 else if (↑(sy g v) - 16) % 2 = 0 then 2 else 0
  have c1 := near _ _ h1 (by omega) (by omega)
  --> c1 : (↑(sx g u) - 16 + 1) / 2 = (↑(sx g v) - 16 + 1) / 2
  have c2 := near _ _ h2 (by omega) (by omega)
  --> c2 : (↑(sy g u) - 16 + 1) / 2 = (↑(sy g v) - 16 + 1) / 2
  split_ifs at h3 <;> first | exact absurd h3 (by decide) | omega

/-- The mean of a product of scalar products, summed over the space group. -/
def average (M : Multiset (Pt × Pt)) : ℝ :=
  ∑ g ∈ range ng, ∑ t, dots ψ (M.map fun p => both (place g t p.1) (place g t p.2)) 0

lemma average_motion {α : Type} (M : Multiset α) (f f' : α → Pt × Pt) {h : ℕ} (hh : h < ng) (v : Pt)
    (e : ∀ x ∈ M, f' x = (motion h v (f x).1, motion h v (f x).2) ∨ f' x = (motion h v (f x).2, motion h v (f x).1)) :
    average ψ (M.map f) = average ψ (M.map f') := by
  rw [average, average, sum_right hh]
  --> ⊢ ∑ g ∈ range ng, ∑ t, dots ψ (Multiset.map (fun p => both (place (compose g h) t p.1) (place (compose g h) t p.2)) (Multiset.map f M)) 0 = ∑ g ∈ range ng, ∑ t, dots ψ (Multiset.map (fun p => both (place g t p.1) (place g t p.2)) (Multiset.map f' M)) 0
  refine sum_ext fun g hg => ?_
  --> g : ℕ;  hg : g < ng
  --> ⊢ ∑ t, dots ψ (Multiset.map (fun p => both (place (compose g h) t p.1) (place (compose g h) t p.2)) (Multiset.map f M)) 0 = ∑ t, dots ψ (Multiset.map (fun p => both (place g t p.1) (place g t p.2)) (Multiset.map f' M)) 0
  rw [← Equiv.sum_comp (Equiv.addRight ((((lin g v).1 : ZMod L), ((lin g v).2 : ZMod L))))]
  --> ⊢ ∑ i, dots ψ (Multiset.map (fun p => both (place (compose g h) ((Equiv.addRight (↑(lin g v).1, ↑(lin g v).2)) i) p.1) (place (compose g h) ((Equiv.addRight (↑(lin g v).1, ↑(lin g v).2)) i) p.2)) (Multiset.map f M)) 0 = …
  refine sum_congr rfl fun t _ => ?_
  --> t : ZMod L × ZMod L;  x✝ : t ∈ univ
  --> ⊢ dots ψ (Multiset.map (fun p => both (place (compose g h) (… t) p.1) (place (compose g h) (… t) p.2)) (Multiset.map f M)) 0 = …
  simp only [Multiset.map_map]
  --> ⊢ dots ψ (Multiset.map (… ∘ f) M) 0 = dots ψ (Multiset.map (… ∘ f') M) 0
  congr 1
  --> ⊢ Multiset.map … M = Multiset.map … M
  refine Multiset.map_congr rfl fun x hx => ?_
  --> x : α;  hx : x ∈ M
  --> ⊢ ((fun p => both (place (compose g h) ((Equiv.addRight (↑(lin g v).1, ↑(lin g v).2)) t) p.1) (place (compose g h) ((Equiv.addRight (↑(lin g v).1, ↑(lin g v).2)) t) p.2)) ∘ f) x = ((fun p => both (place g t p.1) (place g t p.2)) ∘ f') x
  rcases e x hx with q | q <;> simp only [Function.comp, q, place_motion hg hh, Equiv.coe_addRight]
  --> q : f' x = (motion h v (f x).2, motion h v (f x).1)
  --> ⊢ both (place (compose g h) (t + (↑(lin g v).1, ↑(lin g v).2)) (f x).1) (place (compose g h) (t + (↑(lin g v).1, ↑(lin g v).2)) (f x).2) = both (place (compose g h) (t + (↑(lin g v).1, ↑(lin g v).2)) (f x).2) (place (compose g h) (t + (↑(lin g v).1, ↑(lin g v).2)) (f x).1)
  exact add_comm _ _

def bytes : ℕ → ℕ → ℕ → Multiset (ℕ × ℕ)
  | 0, _, _ => 0
  | k + 1, x, y => (x % 256, y % 256) ::ₘ bytes k (x / 256) (y / 256)

lemma bytes_card (k : ℕ) : ∀ x y, (bytes k x y).card = k := by induction k <;> simp [bytes, *]

lemma bytes_lt (k : ℕ) : ∀ x y, ∀ p ∈ bytes k x y, p.1 < 256 ∧ p.2 < 256 := by
  induction k with
  --> ⊢ ∀ (x y : ℕ), ∀ p ∈ bytes 0 x y, p.1 < 256 ∧ p.2 < 256
  | zero => simp [bytes]
  --> ih : ∀ (x y : ℕ), ∀ p ∈ bytes k x y, p.1 < 256 ∧ p.2 < 256
  --> ⊢ ∀ (x y : ℕ), ∀ p ∈ bytes (k + 1) x y, p.1 < 256 ∧ p.2 < 256
  | succ k ih => exact fun x y => Multiset.forall_mem_cons.2 ⟨by dsimp only; omega, ih _ _⟩

def matched (k x y : ℕ) : ℝ := average ψ ((bytes k x y).map fun p => (point p.1, point p.2))

lemma matched_le (h : IsState ψ) (k x y : ℕ) : |matched ψ k x y| ≤ 3 ^ k * (ng * L ^ 2) := by
  rw [matched, average, show (3 : ℝ) ^ k * (ng * L ^ 2) = ∑ g ∈ range ng, ∑ t : ZMod L × ZMod L, (3 : ℝ) ^ k by simp; /-> ⊢ 3 ^ k * (↑ng * ↑L ^ 2) = ↑ng * (↑L * ↑L * 3 ^ k) -/ ring]
  --> ⊢ |∑ g ∈ range ng, ∑ t, dots ψ (Multiset.map (fun p => both (place g t p.1) (place g t p.2)) (Multiset.map (fun p => (point p.1, point p.2)) (bytes k x y))) 0| ≤ ∑ g ∈ range ng, ∑ t, 3 ^ k
  exact (abs_sum_le_sum_abs _ _).trans (sum_le_sum fun g _ => (abs_sum_le_sum_abs _ _).trans (sum_le_sum fun t _ =>
    (dots_le ψ h _ _).trans (by simp [bytes_card])))

def codes (c k x y : ℕ) : Multiset ℕ := (bytes k x y).map fun p => movedPair c p.1 p.2

def decodeSite (z : ℕ) : Pt := (((z / 1024 : ℕ) : ℤ) - 16, ((z % 1024 : ℕ) : ℤ) - 16)

def decodePair (z : ℕ) : Pt × Pt := (decodeSite (z / 1048576), decodeSite (z % 1048576))

lemma matched_codes (F : Facts) (c k x y : ℕ) : matched ψ k x y = average ψ ((codes c k x y).map decodePair) := by
  have hg : c % 16 % ng < ng := Nat.mod_lt _ (by decide)
  have key : ∀ a b e f v w : ℕ, a < 32 → b < 32 → e < 32 → f < 32 → v < 64 → w < 64 →
      decodePair ((a * 1024 + b) * 1048576 + (e * 1024 + f) + (v * 2048 + w * 2) * 1048577) =
        (((a : ℤ) - 16 + 2 * v, (b : ℤ) - 16 + 2 * w), ((e : ℤ) - 16 + 2 * v, (f : ℤ) - 16 + 2 * w)) := by
    intro a b e f v w _ _ _ _ _ _
    --> a b e f v w : ℕ;  a✝⁵ : a < 32;  a✝⁴ : b < 32;  a✝³ : e < 32;  a✝² : f < 32;  a✝¹ : v < 64
    --> a✝ : w < 64
    have l : (e + 2 * v) * 1024 + (f + 2 * w) < 1048576 := by omega
    rw [show (a * 1024 + b) * 1048576 + (e * 1024 + f) + (v * 2048 + w * 2) * 1048577 =
      ((a + 2 * v) * 1024 + (b + 2 * w)) * 1048576 + ((e + 2 * v) * 1024 + (f + 2 * w)) by ring,
      decodePair, grid_div _ l, Nat.mul_add_mod_of_lt l, decodeSite, decodeSite, grid_div, grid_div, Nat.mul_add_mod_of_lt, Nat.mul_add_mod_of_lt]
    --> ⊢ ((↑(a + 2 * v) - 16, ↑(b + 2 * w) - 16), ↑(e + 2 * v) - 16, ↑(f + 2 * w) - 16) = …
    · simp only [Prod.mk.injEq]
      --> ⊢ (↑(a + 2 * v) - 16 = ↑a - 16 + 2 * ↑v ∧ ↑(b + 2 * w) - 16 = ↑b - 16 + 2 * ↑w) ∧ ↑(e + 2 * v) - 16 = ↑e - 16 + 2 * ↑v ∧ ↑(f + 2 * w) - 16 = ↑f - 16 + 2 * ↑w
      omega
    --> ⊢ f + 2 * w < 1024
    all_goals omega
  rw [codes, Multiset.map_map]
  --> ⊢ matched ψ k x y = average ψ (Multiset.map (decodePair ∘ fun p => movedPair c p.1 p.2) (bytes k x y))
  refine average_motion ψ _ _ _ hg (((c / 16 % 64 : ℕ) : ℤ), ((c / 1024 % 64 : ℕ) : ℤ)) fun p hp => ?_
  --> p : ℕ × ℕ;  hp : p ∈ bytes k x y
  --> ⊢ … p = (motion (c % 16 % ng) (↑(c / 16 % 64), ↑(c / 1024 % 64)) (point p.1, point p.2).1, motion (c % 16 % ng) (↑(c / 16 % 64), ↑(c / 1024 % 64)) (point p.1, point p.2).2) ∨ (decodePair ∘ fun p => movedPair c p.1 p.2) p = (motion (c % 16 % ng) (↑(c / 16 % 64), ↑(c / 1024 % 64)) (point p.1, point p.2).2, motion (c % 16 % ng) (↑(c / 16 % 64), ↑(c / 1024 % 64)) (point p.1, point p.2).1)
  obtain ⟨hu, hv⟩ := bytes_lt k x y p hp
  --> hu : p.1 < 256;  hv : p.2 < 256
  obtain ⟨a1, a2, -⟩ := F.1 _ hg _ hu
  --> a1 : sx (c % 16 % ng) p.1 < 32;  a2 : sy (c % 16 % ng) p.1 < 32
  obtain ⟨b1, b2, -⟩ := F.1 _ hg _ hv
  --> b1 : sx (c % 16 % ng) p.2 < 32;  b2 : sy (c % 16 % ng) p.2 < 32
  simp only [Function.comp, movedPair, pairCode, grid_div _ hv, Nat.mul_add_mod_of_lt hv, motion, lin_point F hg hu, lin_point F hg hv,
    Nat.min_def, Nat.max_def]
  split
  --> h✝ : sx (c % 16 % ng) p.1 * 1024 + sy (c % 16 % ng) p.1 ≤ sx (c % 16 % ng) p.2 * 1024 + sy (c % 16 % ng) p.2
  --> ⊢ (long)
  exacts [.inl (key _ _ _ _ _ _ a1 a2 b1 b2 (by omega) (by omega)), .inr (key _ _ _ _ _ _ b1 b2 a1 a2 (by omega) (by omega))]

lemma codes_succ (c k x y : ℕ) : codes c (k + 1) x y = movedPair c (x % 256) (y % 256) ::ₘ codes c k (x / 256) (y / 256) := by
  simp only [codes, bytes, Multiset.map_cons]

lemma occurrences_eq (z c k : ℕ) : ∀ x y, occurrences z c k x y = (codes c k x y).count z := by
  induction k with
  --> ⊢ ∀ (x y : ℕ), occurrences z c 0 x y = Multiset.count z (codes c 0 x y)
  | zero => intro x y; rw [occurrences]; /-> x y : ℕ  ⊢ (if 0 = 0 then 0 else occurrences z c (0 - 1) (x / 256) (y / 256) + if z = movedPair c (x % 256) (y % 256) then 1 else 0) = Multiset.count z (codes c 0 x y) -/ simp [codes, bytes]
  --> ih : ∀ (x y : ℕ), occurrences z c k x y = Multiset.count z (codes c k x y)
  --> ⊢ ∀ (x y : ℕ), occurrences z c (k + 1) x y = Multiset.count z (codes c (k + 1) x y)
  | succ k ih => intro x y; /-> x y : ℕ -/ rw [occurrences, if_neg (by omega), Nat.add_sub_cancel, ih, codes_succ, Multiset.count_cons]

lemma unmatched_eq (c e k x y u v i : ℕ) : ∀ p q, unmatched c e k x y u v i p q = 0 →
    ∀ z ∈ codes c i p q, (codes c k x y).count z = (codes e k u v).count z := by
  induction i with
  --> ⊢ ∀ (p q : ℕ), unmatched c e k x y u v 0 p q = 0 → ∀ z ∈ codes c 0 p q, …
  | zero => simp [codes, bytes]
  | succ i ih =>
    --> ih : ∀ (p q : ℕ), unmatched c e k x y u v i p q = 0 → ∀ z ∈ codes c i p q, Multiset.count z (codes c k x y) = Multiset.count z (codes e k u v)
    --> ⊢ ∀ (p q : ℕ), unmatched c e k x y u v (i + 1) p q = 0 → ∀ z ∈ codes c (i + 1) p q, …
    intro p q h
    --> p q : ℕ;  h : unmatched c e k x y u v (i + 1) p q = 0
    rw [unmatched] at h
    --> h : (if i + 1 = 0 then 0 else unmatched c e k x y u v (i + 1 - 1) (p / 256) (q / 256) + if occurrences (movedPair c (p % 256) (q % 256)) c k x y = occurrences (movedPair c (p % 256) (q % 256)) e k u v then 0 else 1) = 0
    simp only [Nat.add_one_ne_zero, if_false, Nat.add_sub_cancel, occurrences_eq] at h
    --> h : (unmatched c e k x y u v i (p / 256) (q / 256) + if Multiset.count (movedPair c (p % 256) (q % 256)) (codes c k x y) = Multiset.count (movedPair c (p % 256) (q % 256)) (codes e k u v) then 0 else 1) = 0
    rw [Nat.add_eq_zero_iff, no_error] at h
    --> h : unmatched c e k x y u v i (p / 256) (q / 256) = 0 ∧ Multiset.count (movedPair c (p % 256) (q % 256)) (codes c k x y) = Multiset.count (movedPair c (p % 256) (q % 256)) (codes e k u v)
    rw [codes_succ]
    --> ⊢ ∀ z ∈ movedPair c (p % 256) (q % 256) ::ₘ codes c i (p / 256) (q / 256), …
    exact Multiset.forall_mem_cons.2 ⟨h.2, ih _ _ h.1⟩

def termValue (w t : ℕ) : ℝ := matched ψ (termK w t) (termX w t) (termY w t)

lemma termValue_eq (F : Facts) {w t e n u v : ℕ} (h : termApart w t e n u v = 0) : termValue ψ w t = matched ψ n u v := by
  have key : ∀ k x y, apart k x y e n u v = 0 → matched ψ k x y = matched ψ n u v := by
    intro k x y h
    --> k x y : ℕ;  h : apart k x y e n u v = 0
    rw [apart] at h
    --> h : (if k = n then unmatched (standard k x y) e k x y u v k x y else 1) = 0
    obtain rfl : k = n := by by_contra q; /-> q : ¬k = n  ⊢ False -/ simp [q] at h
    --> ⊢ matched ψ k x y = matched ψ k u v
    rw [if_pos rfl] at h
    --> h : unmatched (standard k x y) e k x y u v k x y = 0
    rw [matched_codes ψ F (standard k x y), matched_codes ψ F e k u v]
    --> ⊢ average ψ (Multiset.map decodePair (codes (standard k x y) k x y)) = average ψ (Multiset.map decodePair (codes e k u v))
    refine congrArg (fun M => average ψ (Multiset.map decodePair M)) ?_
    --> ⊢ codes (standard k x y) k x y = codes e k u v
    refine Multiset.eq_of_le_of_card_le (Multiset.le_iff_count.2 fun z => ?_) (by simp [codes, bytes_card])
    --> z : ℕ  ⊢ Multiset.count z (codes (standard k x y) k x y) ≤ Multiset.count z (codes e k u v)
    by_cases hz : z ∈ codes (standard k x y) k x y
    --> hz : z ∈ codes (standard k x y) k x y
    exacts [(unmatched_eq _ _ _ _ _ _ _ _ _ _ h z hz).le, by simp [hz]]
  simp only [termApart] at h
  --> h : apart (tK (wordTerm w t)) (firsts w (wordTerm w t) (tK (wordTerm w t))) (seconds w (wordTerm w t) (tK (wordTerm w t))) e n u v = 0
  simp only [termValue, termX, termY, termK]
  --> ⊢ matched ψ (tK (wordTerm w t)) (firsts w (wordTerm w t) (tK (wordTerm w t))) (seconds w (wordTerm w t) (tK (wordTerm w t))) = matched ψ n u v
  exact key _ _ _ h

/-! ### From the Gram matrix to the moments -/

lemma opSite_lt (x l : ℕ) : opSite x l < 256 := by rw [opSite]; /-> ⊢ moved (x % ng) (opHome (x / ng) l) % 256 < 256 -/ omega

lemma wordSite_lt (w j : ℕ) : wordSite w j < 256 := by simp only [wordSite, opSite_lt]

lemma bytes_term (w t k : ℕ) :
    bytes k (firsts w t k) (seconds w t k) = (Multiset.range k).map fun i => (wordSite w (tP t i), wordSite w (tQ t i)) := by
  induction k with
  --> ⊢ bytes 0 (firsts w t 0) (seconds w t 0) = Multiset.map … (Multiset.range 0)
  | zero => simp [bytes]
  | succ k ih =>
    --> ih : bytes k (firsts w t k) (seconds w t k) = Multiset.map (fun i => (wordSite w (tP t i), wordSite w (tQ t i))) (Multiset.range k)
    --> ⊢ bytes (k + 1) (firsts w t (k + 1)) (seconds w t (k + 1)) = Multiset.map … (Multiset.range (k + 1))
    rw [firsts, seconds]
    --> ⊢ bytes (k + 1) (if k + 1 = 0 then 0 else firsts w t (k + 1 - 1) * 256 + wordSite w (tP t (k + 1 - 1))) (if k + 1 = 0 then 0 else seconds w t (k + 1 - 1) * 256 + wordSite w (tQ t (k + 1 - 1))) = …
    simp only [Nat.add_one_ne_zero, if_false, Nat.add_sub_cancel, bytes, grid_div _ (wordSite_lt _ _),
      Nat.mul_add_mod_of_lt (wordSite_lt _ _), ih, Multiset.range_succ, Multiset.map_cons]

/-- Operator `a` of the basis, rotated by `g` and put at hexagon `t`. -/
def placed (a g : ℕ) (t : ZMod L × ZMod L) : Operator (Site L) := oper (opDeg a) fun l => place g t (point (opSite (a * ng) l))

def overlap (a b h : ℕ) : ℝ := ∑ g ∈ range ng, ∑ t, ev ψ ((placed a g t)ᴴ * placed b (compose g h) t)

def wordValue (w : ℕ) : ℝ := ∑ t ∈ range (wordLen w), ((wordCoef w t : ℝ) - 1024) * termValue ψ w t

lemma overlap_eq (F : Facts) (hL : 32 ≤ L) {w a b h : ℕ} (hb : b < nOps) (hh : h < ng) (ok : entryErrors w a (b * ng + h) = 0) :
    overlap ψ a b h = sgn (wordNeg w) * wordValue ψ w := by
  simp only [entryErrors, Nat.add_eq_zero_iff, sum_eq_zero_iff, no_error, mem_range, grid_div b hh] at ok
  obtain ⟨⟨⟨⟨hs, da, db, la, lb, ia, ib⟩, sa⟩, sb⟩, inj⟩ := ok
  --> inj : ∀ i < shN (wordShape w), ∀ i_1 < i, wordSite w i_1 ≠ wordSite w i
  --> sb : ∀ i < shB (wordShape w), opSite (b * ng + h) (ro (shB (wordShape w)) (patB (wordPattern w)) i) = wordSite w (shLab (wordShape w) i)
  --> sa : ∀ i < shA (wordShape w), opSite (a * ng) (ro (shA (wordShape w)) (patA (wordPattern w)) i) = wordSite w i
  --> hs : wordShape w < nShapes;  da : opDeg a = shA (wordShape w);  db : opDeg b = shB (wordShape w)
  --> la : shA (wordShape w) < 9;  lb : shB (wordShape w) < 9
  --> ia : patA (wordPattern w) < nRo (shA (wordShape w))
  --> ib : patB (wordPattern w) < nRo (shB (wordShape w))
  have one : ∀ g < ng, ∀ t : ZMod L × ZMod L, ev ψ ((placed a g t)ᴴ * placed b (compose g h) t) =
      ∑ k ∈ range (wordLen w), sgn (wordNeg w) * (((wordCoef w k : ℝ) - 1024) * dots ψ ((Multiset.range (termK w k)).map fun i =>
        both (place g t (point (wordSite w (tP (wordTerm w k) i)))) (place g t (point (wordSite w (tQ (wordTerm w k) i))))) 0) := by
    intro g hg t
    --> g : ℕ;  hg : g < ng;  t : ZMod L × ZMod L
    rw [placed, placed, da, db, oper_reorder F la ia, oper_reorder F lb ib (fun l => place (compose g h) t _),
      Matrix.conjTranspose_smul, star_trivial, smul_mul_smul_comm, map_smul,
      shape_product ψ F hs (e := fun j => place g t (point (wordSite w j))), smul_sum]
    --> ⊢ ∑ x ∈ range (shLen (wordShape w)), (sgn (roNeg (shA (wordShape w)) (patA (wordPattern w))) * sgn (roNeg (shB (wordShape w)) (patB (wordPattern w)))) • ((↑(tC (shOff (wordShape w) + x)) - 1024) * dots ψ (Multiset.map (fun i => both (place g t (point (wordSite w (tP (shOff (wordShape w) + x) i)))) (place g t (point (wordSite w (tQ (shOff (wordShape w) + x) i))))) (Multiset.range (tK (shOff (wordShape w) + x)))) 0) = …
    · refine sum_ext fun k hk => ?_
      --> k : ℕ;  hk : k < shLen (wordShape w)
      --> ⊢ … • ((↑(tC (shOff (wordShape w) + k)) - 1024) * dots ψ (Multiset.map (fun i => both (place g t (point (wordSite w (tP (shOff (wordShape w) + k) i)))) (place g t (point (wordSite w (tQ (shOff (wordShape w) + k) i))))) (Multiset.range (tK (shOff (wordShape w) + k)))) 0) = …
      have le := ((F.2.2.1 _ hs).2.2.2.2.2.1 k hk).1
      --> le : tC (shOff (wordShape w) + k) ≤ 2048
      have : (tC (shOff (wordShape w) + k) : ℝ) - 1024 = sgn (wordFlip w) * ((wordCoef w k : ℝ) - 1024) := by
        rw [sgn, wordCoef, wordTerm]
        --> ⊢ … = (if wordFlip w % 2 = 0 then 1 else -1) * (↑(if wordFlip w % 2 = 0 then tC (shOff (wordShape w) + k) else 2048 - tC (shOff (wordShape w) + k)) - 1024)
        split
        --> h✝ : wordFlip w % 2 = 0
        --> ⊢ ↑(tC (shOff (wordShape w) + k)) - 1024 = 1 * (↑(tC (shOff (wordShape w) + k)) - 1024)
        · ring
        --> h✝ : ¬wordFlip w % 2 = 0
        --> ⊢ ↑(tC (shOff (wordShape w) + k)) - 1024 = -1 * (↑(2048 - tC (shOff (wordShape w) + k)) - 1024)
        · rw [Nat.cast_sub le]; push_cast; /-> ⊢ ↑(tC (shOff (wordShape w) + k)) - 1024 = -1 * (2048 - ↑(tC (shOff (wordShape w) + k)) - 1024) -/ ring
      simp only [this, wordNeg, sgn_add, termK, wordTerm, smul_eq_mul, mul_assoc]
    --> ⊢ ∀ j < shN (wordShape w), ∀ i < j, place g t (point (wordSite w i)) ≠ place g t (point (wordSite w j))
    · exact fun j hj i hi e => inj j hj i hi (place_inj F hL hg (wordSite_lt _ _) (wordSite_lt _ _) t e)
    --> ⊢ ∀ l < shA (wordShape w), place g t (point (opSite (a * ng) (ro (shA (wordShape w)) (patA (wordPattern w)) l))) = place g t (point (wordSite w l))
    · exact fun l hl => by rw [sa l hl]
    --> ⊢ ∀ l < shB (wordShape w), place (compose g h) t (point (opSite (b * ng) (ro (shB (wordShape w)) (patB (wordPattern w)) l))) = place g t (point (wordSite w (shLab (wordShape w) l)))
    · intro l hl
      --> l : ℕ;  hl : l < shB (wordShape w)
      obtain ⟨p, q⟩ := F.2.2.2.1 b hb h hh _ (db ▸ (F.2.1 _ lb _ ib).1 l hl)
      --> p : sx 0 (opSite (b * ng + h) (ro (opDeg b) (patB (wordPattern w)) l)) = sx h (opSite (b * ng) (ro (opDeg b) (patB (wordPattern w)) l))
      --> q : sy 0 (opSite (b * ng + h) (ro (opDeg b) (patB (wordPattern w)) l)) = sy h (opSite (b * ng) (ro (opDeg b) (patB (wordPattern w)) l))
      rw [db] at p q
      --> p : sx 0 (opSite (b * ng + h) (ro (shB (wordShape w)) (patB (wordPattern w)) l)) = sx h (opSite (b * ng) (ro (shB (wordShape w)) (patB (wordPattern w)) l))
      --> q : sy 0 (opSite (b * ng + h) (ro (shB (wordShape w)) (patB (wordPattern w)) l)) = sy h (opSite (b * ng) (ro (shB (wordShape w)) (patB (wordPattern w)) l))
      rw [← sb l hl, place, place, lin_compose hg hh, lin_point F hh (opSite_lt _ _), point, p, q]
  rw [overlap, sum_ext fun g hg => sum_congr rfl fun t _ => one g hg t]
  --> ⊢ ∑ i ∈ range ng, ∑ t, ∑ k ∈ range (wordLen w), sgn (wordNeg w) * ((↑(wordCoef w k) - 1024) * dots ψ (Multiset.map (fun i_1 => both (place i t (point (wordSite w (tP (wordTerm w k) i_1)))) (place i t (point (wordSite w (tQ (wordTerm w k) i_1))))) (Multiset.range (termK w k))) 0) = sgn (wordNeg w) * wordValue ψ w
  simp only [wordValue, termValue, matched, termX, termY, bytes_term, average, Multiset.map_map, Function.comp, mul_sum]
  --> ⊢ … = ∑ x ∈ range (wordLen w), ∑ x_1 ∈ range ng, ∑ i, sgn (wordNeg w) * ((↑(wordCoef w x) - 1024) * dots ψ (Multiset.map (fun x_2 => both (place x_1 i (point (wordSite w (tP (wordTerm w x) x_2)))) (place x_1 i (point (wordSite w (tQ (wordTerm w x) x_2))))) (Multiset.range (termK w x))) 0)
  exact (sum_ext fun g _ => sum_comm).trans sum_comm

lemma class_eq (F : Facts) {c i : ℕ} (hc : c < classCount) (hi : i < classSize c) (h0 : classWord c = entryWord (classItem c 0)) :
    wordValue ψ (entryWord (classItem c i)) = wordValue ψ (classWord c) := by
  cases i with
  --> hi : 0 < classSize c  ⊢ wordValue ψ (entryWord (classItem c 0)) = wordValue ψ (classWord c)
  | zero => rw [h0]
  | succ i =>
    --> hi : i + 1 < classSize c  ⊢ wordValue ψ (entryWord (classItem c (i + 1))) = wordValue ψ (classWord c)
    have h := (F.2.2.2.2.2.2.1 c hc).resolve_left (by omega)
    --> h : classErrors c = 0
    unfold classErrors at h
    extract_lets -underBinder v n xs ys cs keys errors at h
    --> v n : ℕ;  xs ys cs keys errors : ℕ → ℕ
    --> h : ∑ i ∈ range (classSize c - 1), errors (entryWord (classItem c (i + 1))) = 0
    replace h := sum_eq_zero_iff.1 h i (mem_range.2 (by omega))
    --> h : errors (entryWord (classItem c (i + 1))) = 0
    generalize entryWord (classItem c (i + 1)) = w at h ⊢
    --> w : ℕ;  h : errors w = 0  ⊢ wordValue ψ w = wordValue ψ (classWord c)
    unfold errors at h
    extract_lets -underBinder mine partner check at h
    --> mine partner : ℕ → ℕ;  check : ℕ → ℕ → ℕ
    --> h : (if wordLen w = n then 0 else 1) + ∑ t ∈ range n, check t (partner t) = 0
    simp only [check, Nat.add_eq_zero_iff, sum_eq_zero_iff, no_error, mem_range] at h
    --> h : wordLen w = n ∧ ∀ i < n, ((partner i < n ∧ wordCoef w i = wordCoef v (partner i)) ∧ ∀ i_1 < i, partner i_1 ≠ partner i) ∧ termApart w i (cs (partner i)) (termK v (partner i)) (xs (partner i)) (ys (partner i)) = 0
    obtain ⟨hn, h⟩ := h
    --> hn : wordLen w = n
    --> h : ∀ i < n, ((partner i < n ∧ wordCoef w i = wordCoef v (partner i)) ∧ ∀ i_1 < i, partner i_1 ≠ partner i) ∧ termApart w i (cs (partner i)) (termK v (partner i)) (xs (partner i)) (ys (partner i)) = 0
    rw [wordValue, wordValue, hn]
    --> ⊢ ∑ t ∈ range n, (↑(wordCoef w t) - 1024) * termValue ψ w t = ∑ t ∈ range (wordLen (classWord c)), (↑(wordCoef (classWord c) t) - 1024) * termValue ψ (classWord c) t
    refine Eq.trans (sum_ext fun t ht => ?_) (sum_perm n partner (fun t ht => (h t ht).1.1.1) (fun t ht => (h t ht).1.2) _).symm
    --> t : ℕ;  ht : t < n
    --> ⊢ … = (↑(wordCoef (classWord c) (partner t)) - 1024) * termValue ψ (classWord c) (partner t)
    rw [(h t ht).1.1.2, termValue_eq ψ F (h t ht).2, termValue]

def squares : ℝ := ∑ a ∈ range nOps, ∑ b ∈ range (a + 1), ∑ h ∈ range ng, gramEntry (entryOff a + (b * ng + h)) * overlap ψ a b h

def momentValue (j : ℕ) : ℝ := termValue ψ (momentWord j) (momentTerm j)

lemma squares_eq (F : Facts) (hL : 32 ≤ L) :
    squares ψ = ∑ j ∈ range momentCount, (∑ i ∈ range (momentSize j), itemValue (momentItem j i)) * momentValue ψ j := by
  obtain ⟨-, -, -, -, entries, classes, -, items, moments, same, -, -, sums, -⟩ := id F
  --> entries : entryOff 0 = 0 ∧ ∀ a < nOps, entryOff (a + 1) = entryOff a + (a + 1) * ng ∧ ∀ x < (a + 1) * ng, entryErrors (entryWord (entryOff a + x)) a x = 0
  --> classes : ∑ c ∈ range classCount, classSize c = nEntries ∧ ∀ c < classCount, ∀ i < classSize c, classItem c i < nEntries ∧ classOf (classItem c i) = c ∧ (i = 0 ∨ classItem c (i - 1) < classItem c i)
  --> items : classOff 0 = 0 ∧ ∀ c < classCount, classOff (c + 1) = classOff c + wordLen (classWord c) ∧ ∀ t < wordLen (classWord c), itemClass (classOff c + t) = c
  --> moments : ∑ j ∈ range momentCount, momentSize j = nItems ∧ ∀ j < momentCount, ∀ i < momentSize j, momentItem j i < nItems ∧ momentOf (momentItem j i) = j ∧ (i = 0 ∨ momentItem j (i - 1) < momentItem j i)
  --> same : ∀ j < momentCount, momentErrors j = 0
  --> sums : ∀ c < classCount, classSum c = ∑ i ∈ range (classSize c), gramEntry (classItem c i) * sgn (wordNeg (entryWord (classItem c i)))
  calc _ = ∑ e ∈ range nEntries, gramEntry e * sgn (wordNeg (entryWord e)) * wordValue ψ (entryWord e) := ?_
    _ = ∑ c ∈ range classCount, classSum c * wordValue ψ (classWord c) := ?_
    _ = ∑ i ∈ range nItems, itemValue i * termValue ψ (classWord (itemClass i)) (i - classOff (itemClass i)) := ?_
    _ = _ := ?_
  --> ⊢ squares ψ = ∑ e ∈ range nEntries, gramEntry e * sgn (wordNeg (entryWord e)) * wordValue ψ (entryWord e)
  · rw [nEntries, flatten entries.1 _ fun a ha => (entries.2 a ha).1]
    --> ⊢ squares ψ = ∑ a ∈ range nOps, ∑ t ∈ range ((a + 1) * ng), gramEntry (entryOff a + t) * sgn (wordNeg (entryWord (entryOff a + t))) * wordValue ψ (entryWord (entryOff a + t))
    refine sum_ext fun a ha => ?_
    --> a : ℕ;  ha : a < nOps
    --> ⊢ ∑ b ∈ range (a + 1), ∑ h ∈ range ng, gramEntry (entryOff a + (b * ng + h)) * overlap ψ a b h = …
    rw [sum_grid]
    --> ⊢ … = ∑ a_1 ∈ range (a + 1), ∑ i ∈ range ng, gramEntry (entryOff a + (a_1 * ng + i)) * sgn (wordNeg (entryWord (entryOff a + (a_1 * ng + i)))) * wordValue ψ (entryWord (entryOff a + (a_1 * ng + i)))
    refine sum_ext fun b hb => sum_ext fun h hh => ?_
    --> b : ℕ;  hb : b < a + 1;  h : ℕ;  hh : h < ng
    --> ⊢ … = gramEntry (entryOff a + (b * ng + h)) * sgn (wordNeg (entryWord (entryOff a + (b * ng + h)))) * wordValue ψ (entryWord (entryOff a + (b * ng + h)))
    have : b * ng + h < (a + 1) * ng := lt_of_lt_of_le (by rw [Nat.succ_mul]; omega) (Nat.mul_le_mul_right ng hb)
    rw [overlap_eq ψ F hL (lt_of_lt_of_le hb ha) hh ((entries.2 a ha).2 _ this), mul_assoc]
  --> ⊢ ∑ e ∈ range nEntries, gramEntry e * sgn (wordNeg (entryWord e)) * wordValue ψ (entryWord e) = ∑ c ∈ range classCount, classSum c * wordValue ψ (classWord c)
  · rw [regroup classes]
    --> ⊢ ∑ j ∈ range classCount, ∑ i ∈ range (classSize j), gramEntry (classItem j i) * sgn (wordNeg (entryWord (classItem j i))) * wordValue ψ (entryWord (classItem j i)) = …
    refine sum_ext fun c hc => ?_
    --> c : ℕ;  hc : c < classCount
    --> ⊢ ∑ i ∈ range (classSize c), gramEntry (classItem c i) * sgn (wordNeg (entryWord (classItem c i))) * wordValue ψ (entryWord (classItem c i)) = …
    rw [sums c hc, sum_mul]
    --> ⊢ … = ∑ i ∈ range (classSize c), gramEntry (classItem c i) * sgn (wordNeg (entryWord (classItem c i))) * wordValue ψ (classWord c)
    exact sum_ext fun i hi => by rw [class_eq ψ F hc hi (by rw [classWord])]
  --> ⊢ ∑ c ∈ range classCount, classSum c * wordValue ψ (classWord c) = ∑ i ∈ range nItems, itemValue i * termValue ψ (classWord (itemClass i)) (i - classOff (itemClass i))
  · rw [nItems, flatten items.1 _ fun a ha => (items.2 a ha).1]
    --> ⊢ … = ∑ a ∈ range classCount, ∑ t ∈ range (wordLen (classWord a)), itemValue (classOff a + t) * termValue ψ (classWord (itemClass (classOff a + t))) (classOff a + t - classOff (itemClass (classOff a + t)))
    refine sum_ext fun c hc => ?_
    --> c : ℕ;  hc : c < classCount
    --> ⊢ … = ∑ t ∈ range (wordLen (classWord c)), itemValue (classOff c + t) * termValue ψ (classWord (itemClass (classOff c + t))) (classOff c + t - classOff (itemClass (classOff c + t)))
    rw [wordValue, mul_sum]
    --> ⊢ ∑ i ∈ range (wordLen (classWord c)), classSum c * ((↑(wordCoef (classWord c) i) - 1024) * termValue ψ (classWord c) i) = …
    exact sum_ext fun t ht => by simp only [itemValue, (items.2 c hc).2 t ht, Nat.add_sub_cancel_left, mul_assoc]
  --> ⊢ ∑ i ∈ range nItems, itemValue i * termValue ψ (classWord (itemClass i)) (i - classOff (itemClass i)) = …
  · rw [regroup moments]
    --> ⊢ ∑ j ∈ range momentCount, ∑ i ∈ range (momentSize j), itemValue (momentItem j i) * termValue ψ (classWord (itemClass (momentItem j i))) (momentItem j i - classOff (itemClass (momentItem j i))) = …
    refine sum_ext fun j hj => ?_
    --> j : ℕ;  hj : j < momentCount
    --> ⊢ ∑ i ∈ range (momentSize j), itemValue (momentItem j i) * termValue ψ (classWord (itemClass (momentItem j i))) (momentItem j i - classOff (itemClass (momentItem j i))) = (∑ i ∈ range (momentSize j), itemValue (momentItem j i)) * momentValue ψ j
    have h := same j hj
    --> h : momentErrors j = 0
    simp only [momentErrors, sum_eq_zero_iff, mem_range] at h
    --> h : ∀ i < momentSize j, termApart (classWord (itemClass (momentItem j i))) (momentItem j i - classOff (itemClass (momentItem j i))) (standard (termK (momentWord j) (momentTerm j)) (termX (momentWord j) (momentTerm j)) (termY (momentWord j) (momentTerm j))) (termK (momentWord j) (momentTerm j)) (termX (momentWord j) (momentTerm j)) (termY (momentWord j) (momentTerm j)) = 0
    rw [sum_mul]
    --> ⊢ … = ∑ i ∈ range (momentSize j), itemValue (momentItem j i) * momentValue ψ j
    exact sum_ext fun i hi => by rw [termValue_eq ψ F (h i hi), momentValue, termValue]

/-! ### Positivity -/

def character (r i j h : ℕ) : ℝ := ∑ k ∈ range ng, irVector r i k * irVector r j (compose k h)

/-- Operator `a`, projected on component `i` of the representation `r`. -/
def projected (r a i g : ℕ) (t : ZMod L × ZMod L) : Operator (Site L) := ∑ k ∈ range ng, irVector r i k • placed a (compose g k) t

lemma projected_overlap (r a i b j : ℕ) : ∑ g ∈ range ng, ∑ t, ev ψ ((projected r a i g t)ᴴ * projected r b j g t) =
    ∑ h ∈ range ng, character r i j h * overlap ψ a b h := by
  simp only [projected, ev_expand, overlap]
  --> ⊢ ∑ x ∈ range ng, ∑ t, ∑ i_1 ∈ range ng, ∑ j_1 ∈ range ng, irVector r i i_1 * irVector r j j_1 * (ev ψ) ((placed a (compose x i_1) t)ᴴ * placed b (compose x j_1) t) = ∑ h ∈ range ng, character r i j h * ∑ g ∈ range ng, ∑ t, (ev ψ) ((placed a g t)ᴴ * placed b (compose g h) t)
  obtain ⟨W, hW⟩ : ∃ W : ℕ → ℕ → ZMod L × ZMod L → ℝ, ∀ g h t, ev ψ ((placed a g t)ᴴ * placed b h t) = W g h t := ⟨_, fun _ _ _ => rfl⟩
  simp only [hW]
  --> ⊢ ∑ x ∈ range ng, ∑ x_1, ∑ x_2 ∈ range ng, ∑ x_3 ∈ range ng, irVector r i x_2 * irVector r j x_3 * W (compose x x_2) (compose x x_3) x_1 = ∑ x ∈ range ng, character r i j x * ∑ x_1 ∈ range ng, ∑ x_2, W x_1 (compose x_1 x) x_2
  simp only [sum_comm (s := univ) (t := range ng), ← mul_sum, character, sum_mul]
  --> ⊢ ∑ x ∈ range ng, ∑ x_1 ∈ range ng, ∑ x_2 ∈ range ng, irVector r i x_1 * irVector r j x_2 * ∑ i, W (compose x x_1) (compose x x_2) i = ∑ x ∈ range ng, ∑ i_1 ∈ range ng, irVector r i i_1 * irVector r j (compose i_1 x) * …
  rw [sum_comm]
  --> ⊢ ∑ y ∈ range ng, ∑ x ∈ range ng, ∑ x_1 ∈ range ng, irVector r i y * irVector r j x_1 * ∑ i, W (compose x y) (compose x x_1) i = …
  refine Eq.trans (sum_ext fun k hk => ?_) sum_comm
  --> k : ℕ;  hk : k < ng
  --> ⊢ ∑ x ∈ range ng, ∑ x_1 ∈ range ng, irVector r i k * irVector r j x_1 * ∑ i, W (compose x k) (compose x x_1) i = ∑ y ∈ range ng, irVector r i k * irVector r j (compose k y) * ∑ x ∈ range ng, ∑ x_1, W x (compose x y) x_1
  rw [sum_comm, sum_left hk]
  --> ⊢ ∑ g ∈ range ng, ∑ x ∈ range ng, irVector r i k * irVector r j (compose k g) * ∑ i, W (compose x k) (compose x (compose k g)) i = …
  refine sum_ext fun h hh => ?_
  --> h : ℕ;  hh : h < ng
  --> ⊢ ∑ x ∈ range ng, irVector r i k * irVector r j (compose k h) * ∑ i, W (compose x k) (compose x (compose k h)) i = irVector r i k * irVector r j (compose k h) * ∑ x ∈ range ng, ∑ x_1, W x (compose x h) x_1
  rw [← mul_sum]
  --> ⊢ … * ∑ i ∈ range ng, ∑ i_1, W (compose i k) (compose i (compose k h)) i_1 = …
  refine congrArg _ ?_
  --> ⊢ ∑ i ∈ range ng, ∑ i_1, W (compose i k) (compose i (compose k h)) i_1 = ∑ x ∈ range ng, ∑ x_1, W x (compose x h) x_1
  refine Eq.trans (sum_ext fun g hg => ?_) (sum_right hk _).symm
  --> g : ℕ;  hg : g < ng
  --> ⊢ ∑ i, W (compose g k) (compose g (compose k h)) i = ∑ x, W (compose g k) (compose (compose g k) h) x
  rw [(compose_facts g hg k hk h hh).1]

lemma squares_nonneg (F : Facts) : 0 ≤ squares ψ := by
  obtain ⟨-, -, -, -, -, -, -, -, -, -, -, -, -, -, dual, positive, -⟩ := F
  --> dual : ∀ g < ng, ∀ h < ng, ∑ r ∈ range nIrreps, ∑ i ∈ range (irDim r), ∑ j ∈ range (irDim r), irDual r i j g * ∑ k ∈ range ng, irVector r i k * irVector r j (compose k h) = ↑(if g = h then 144 else 0)
  --> positive : ∀ r < nIrreps, psd (nOps * irDim r) fun p q => gramBlock r (p / irDim r) (p % irDim r) (q / irDim r) (q % irDim r)
  let X := fun r a i b j => gramBlock r a i b j * ∑ h ∈ range ng, character r i j h * overlap ψ a b h
  have block : ∀ r < nIrreps, 0 ≤ ∑ a ∈ range nOps, ∑ b ∈ range nOps, ∑ i ∈ range (irDim r), ∑ j ∈ range (irDim r), X r a i b j := by
    intro r hr
    --> r : ℕ;  hr : r < nIrreps
    have := sum_nonneg fun g (_ : g ∈ range ng) => sum_nonneg fun t (_ : t ∈ univ) =>
      ev_psd ψ (positive r hr) fun p => projected r (p / irDim r) (p % irDim r) g t
    --> this : 0 ≤ ∑ i ∈ range ng, ∑ i_1, ∑ p ∈ range (nOps * irDim r), ∑ q ∈ range (nOps * irDim r), gramBlock r (p / irDim r) (p % irDim r) (q / irDim r) (q % irDim r) * (ev ψ) ((projected r (p / irDim r) (p % irDim r) i i_1)ᴴ * projected r (q / irDim r) (q % irDim r) i i_1)
    simp only [sum_comm (s := univ) (t := range (nOps * irDim r)), sum_comm (s := range ng) (t := range (nOps * irDim r)),
      ← mul_sum, projected_overlap] at this
    --> this : 0 ≤ ∑ x ∈ range (nOps * irDim r), ∑ x_1 ∈ range (nOps * irDim r), gramBlock r (x / irDim r) (x % irDim r) (x_1 / irDim r) (x_1 % irDim r) * ∑ h ∈ range ng, character r (x % irDim r) (x_1 % irDim r) h * overlap ψ (x / irDim r) (x_1 / irDim r) h
    simp only [sum_grid] at this
    --> this : 0 ≤ ∑ a ∈ range nOps, ∑ i ∈ range (irDim r), ∑ a_1 ∈ range nOps, ∑ i_1 ∈ range (irDim r), gramBlock r ((a * irDim r + i) / irDim r) ((a * irDim r + i) % irDim r) ((a_1 * irDim r + i_1) / irDim r) ((a_1 * irDim r + i_1) % irDim r) * ∑ h ∈ range ng, character r ((a * irDim r + i) % irDim r) ((a_1 * irDim r + i_1) % irDim r) h * overlap ψ ((a * irDim r + i) / irDim r) ((a_1 * irDim r + i_1) / irDim r) h
    refine this.trans_eq (sum_ext fun a _ => sum_comm.trans (sum_ext fun b _ => sum_ext fun i hi => sum_ext fun j hj => ?_))
    --> a : ℕ;  x✝¹ : a < nOps;  b : ℕ;  x✝ : b < nOps;  i : ℕ;  hi : i < irDim r;  j : ℕ;  hj : j < irDim r
    --> ⊢ gramBlock r ((a * irDim r + i) / irDim r) ((a * irDim r + i) % irDim r) ((b * irDim r + j) / irDim r) ((b * irDim r + j) % irDim r) * ∑ h ∈ range ng, character r ((a * irDim r + i) % irDim r) ((b * irDim r + j) % irDim r) h * overlap ψ ((a * irDim r + i) / irDim r) ((b * irDim r + j) / irDim r) h = X r a i b j
    simp only [grid_div _ hi, grid_div _ hj, Nat.mul_add_mod_of_lt hi, Nat.mul_add_mod_of_lt hj, X]
  have total := sum_nonneg fun r hr => block r (mem_range.1 hr)
  --> total : 0 ≤ ∑ i ∈ range nIrreps, ∑ a ∈ range nOps, ∑ b ∈ range nOps, ∑ i_1 ∈ range (irDim i), ∑ j ∈ range (irDim i), X i a i_1 b j
  have pair : ∀ a b, ∑ r ∈ range nIrreps, ∑ i ∈ range (irDim r), ∑ j ∈ range (irDim r), X r a i b j =
      if b ≤ a then 144 * ∑ h ∈ range ng, gramEntry (entryOff a + (b * ng + h)) * overlap ψ a b h else 0 := by
    intro a b
    --> a b : ℕ
    simp only [X, gramBlock]
    --> ⊢ ∑ r ∈ range nIrreps, ∑ i ∈ range (irDim r), ∑ j ∈ range (irDim r), (if b ≤ a then ∑ g ∈ range ng, irDual r i j g * gramEntry (entryOff a + (b * ng + g)) else 0) * ∑ h ∈ range ng, character r i j h * overlap ψ a b h = …
    split
    --> h✝ : b ≤ a
    --> ⊢ ∑ x ∈ range nIrreps, ∑ x_1 ∈ range (irDim x), ∑ x_2 ∈ range (irDim x), (∑ g ∈ range ng, irDual x x_1 x_2 g * …) * ∑ h ∈ range ng, character x x_1 x_2 h * overlap ψ a b h = …
    · calc _ = ∑ g ∈ range ng, ∑ h ∈ range ng, (∑ r ∈ range nIrreps, ∑ i ∈ range (irDim r), ∑ j ∈ range (irDim r),
            irDual r i j g * character r i j h) * (gramEntry (entryOff a + (b * ng + g)) * overlap ψ a b h) := ?_
        _ = _ := ?_
      --> ⊢ … = ∑ g ∈ range ng, ∑ h ∈ range ng, (∑ r ∈ range nIrreps, ∑ i ∈ range (irDim r), ∑ j ∈ range (irDim r), irDual r i j g * character r i j h) * (gramEntry (entryOff a + (b * ng + g)) * overlap ψ a b h)
      · simp only [sum_mul_sum]
        --> ⊢ ∑ x ∈ range nIrreps, ∑ x_1 ∈ range (irDim x), ∑ x_2 ∈ range (irDim x), ∑ i ∈ range ng, ∑ j ∈ range ng, irDual x x_1 x_2 i * gramEntry (entryOff a + (b * ng + i)) * (character x x_1 x_2 j * overlap ψ a b j) = …
        simp only [sum_mul, sum_comm (s := range (irDim _)) (t := range ng), sum_comm (s := range nIrreps) (t := range ng)]
        iterate 5 refine sum_ext fun _ _ => ?_
        --> x✝⁸ : x✝⁹ < ng;  x✝⁶ : x✝⁷ < ng;  x✝⁴ : x✝⁵ < nIrreps;  x✝² : x✝³ < irDim x✝⁵;  x✝ : x✝¹ < irDim x✝⁵
        --> ⊢ irDual x✝⁵ x✝³ x✝¹ x✝⁹ * gramEntry (entryOff a + (b * ng + x✝⁹)) * (character x✝⁵ x✝³ x✝¹ x✝⁷ * overlap ψ a b x✝⁷) = irDual x✝⁵ x✝³ x✝¹ x✝⁹ * character x✝⁵ x✝³ x✝¹ x✝⁷ * (gramEntry (entryOff a + (b * ng + x✝⁹)) * overlap ψ a b x✝⁷)
        ring
      --> ⊢ ∑ g ∈ range ng, ∑ h ∈ range ng, (∑ r ∈ range nIrreps, ∑ i ∈ range (irDim r), ∑ j ∈ range (irDim r), irDual r i j g * character r i j h) * (… * overlap ψ a b h) = …
      · rw [mul_sum]
        --> ⊢ … = ∑ i ∈ range ng, 144 * (gramEntry (entryOff a + (b * ng + i)) * overlap ψ a b i)
        refine sum_ext fun g hg => ?_
        --> g : ℕ;  hg : g < ng  ⊢ … = 144 * (gramEntry (entryOff a + (b * ng + g)) * overlap ψ a b g)
        simp only [character]
        --> ⊢ ∑ h ∈ range ng, (∑ r ∈ range nIrreps, ∑ i ∈ range (irDim r), ∑ j ∈ range (irDim r), irDual r i j g * ∑ k ∈ range ng, irVector r i k * irVector r j (compose k h)) * … = …
        rw [sum_ext fun h hh => by rw [dual g hg h hh]]
        --> ⊢ ∑ i ∈ range ng, ↑(if g = i then 144 else 0) * (… * overlap ψ a b i) = …
        simp [hg]
    --> h✝ : ¬b ≤ a
    --> ⊢ ∑ x ∈ range nIrreps, ∑ x_1 ∈ range (irDim x), ∑ x_2 ∈ range (irDim x), 0 * ∑ h ∈ range ng, character x x_1 x_2 h * overlap ψ a b h = 0
    · simp
  refine nonneg_of_mul_nonneg_right (total.trans_eq ?_) (by norm_num : (0 : ℝ) < 144)
  --> ⊢ ∑ i ∈ range nIrreps, ∑ a ∈ range nOps, ∑ b ∈ range nOps, ∑ i_1 ∈ range (irDim i), ∑ j ∈ range (irDim i), X i a i_1 b j = 144 * squares ψ
  rw [sum_comm, squares, mul_sum]
  --> ⊢ ∑ y ∈ range nOps, ∑ x ∈ range nIrreps, ∑ b ∈ range nOps, ∑ i ∈ range (irDim x), ∑ j ∈ range (irDim x), X x y i b j = ∑ i ∈ range nOps, 144 * ∑ b ∈ range (i + 1), ∑ h ∈ range ng, gramEntry (entryOff i + (b * ng + h)) * overlap ψ i b h
  refine sum_ext fun a ha => ?_
  --> a : ℕ;  ha : a < nOps
  --> ⊢ ∑ x ∈ range nIrreps, ∑ b ∈ range nOps, ∑ i ∈ range (irDim x), ∑ j ∈ range (irDim x), X x a i b j = 144 * ∑ b ∈ range (a + 1), ∑ h ∈ range ng, gramEntry (entryOff a + (b * ng + h)) * overlap ψ a b h
  rw [sum_comm, mul_sum]
  --> ⊢ ∑ y ∈ range nOps, ∑ x ∈ range nIrreps, ∑ i ∈ range (irDim x), ∑ j ∈ range (irDim x), X x a i y j = ∑ i ∈ range (a + 1), 144 * ∑ h ∈ range ng, gramEntry (entryOff a + (i * ng + h)) * overlap ψ a i h
  simp only [pair, ← sum_filter]
  --> ⊢ ∑ a_1 ∈ range nOps with a_1 ≤ a, 144 * ∑ h ∈ range ng, gramEntry (entryOff a + (a_1 * ng + h)) * overlap ψ a a_1 h = …
  exact sum_congr (by ext b; simp only [mem_filter, mem_range]; omega) fun _ _ => rfl

/-! ### The energy -/

def corner : Fin 6 → Pt := ![(0, -1), (1, -1), (1, 0), (0, 1), (-1, 1), (-1, 0)]

lemma bond_orbits (f : Pt → Pt → ℝ) (symm : ∀ p q, f p q = f q p) :
    ∑ g ∈ range ng, (breathing / 4 * f (lin g (0, -1)) (lin g (1, -1)) + 1 / 4 * f (lin g (1, -1)) (lin g (1, 0)) +
      secondNeighbour / 2 * f (lin g (1, 0)) (lin g (0, -1))) = ng / 3 * ∑ k : Fin 6,
      ((if Even k.val then breathing else 1) * (f (corner k) (corner (k + 1)) / 4) + secondNeighbour * (f (corner k) (corner (k + 2)) / 4)) := by
  obtain ⟨e, rfl⟩ : ∃ e : Pt → Pt → ℝ, f = fun p q => e p q + e q p := ⟨fun p q => f p q / 2, by funext p q; /-> p q : Pt  ⊢ f p q = (fun p q => f p q / 2) p q + (fun p q => f p q / 2) q p -/ linarith [symm p q]⟩
  simp +decide [ng, sum_range_succ, lin, ma, mb, mc, md, Fin.sum_univ_six, corner, breathing]
  ring

lemma energy (F : Facts) : breathing / 4 * matched ψ 1 0 1 + 1 / 4 * matched ψ 1 1 2 + secondNeighbour / 2 * matched ψ 1 2 0 =
    ng / 3 * mean (hamiltonian L) ψ := by
  obtain ⟨-, -, -, -, -, -, -, -, -, -, h, -⟩ := F
  --> h : sx 0 0 = 16 ∧ sy 0 0 = 15 ∧ sx 0 1 = 17 ∧ sy 0 1 = 15 ∧ sx 0 2 = 17 ∧ sy 0 2 = 16
  have p : point 0 = (0, -1) ∧ point 1 = (1, -1) ∧ point 2 = (1, 0) := by simp [point, h]
  have hex : ∀ (i j : ZMod L) k, hexagon i j k = wrap (i, j) (corner k) := fun i j k => by fin_cases k <;> simp [hexagon, wrap, corner]
  have ne : ∀ (i j : ZMod L) k, hexagon i j k ≠ hexagon i j (k + 1) ∧ hexagon i j k ≠ hexagon i j (k + 2) := fun i j k => by
    --> i j : ZMod L;  k : Fin 6  ⊢ hexagon i j k ≠ hexagon i j (k + 1) ∧ hexagon i j k ≠ hexagon i j (k + 2)
    fin_cases k <;> simp [hexagon]
  have one : ∀ u v, matched ψ 1 u v = ∑ t, ∑ g ∈ range ng, dots ψ {both (wrap t (lin g (point (u % 256)))) (wrap t (lin g (point (v % 256))))} 0 :=
    fun u v => by rw [sum_comm]; /-> u v : ℕ  ⊢ matched ψ 1 u v = ∑ y ∈ range ng, ∑ x, dots ψ {both (wrap x (lin y (point (u % 256)))) (wrap x (lin y (point (v % 256))))} 0 -/ simp only [matched, average, bytes, Multiset.cons_zero, Multiset.map_singleton, place]
  change _ = _ * ev ψ (hamiltonian L)
  --> ⊢ … = ↑ng / 3 * (ev ψ) (hamiltonian L)
  simp only [one, Nat.reduceMod, p, mul_sum, ← sum_add_distrib]
  --> ⊢ ∑ x, ∑ x_1 ∈ range ng, (breathing / 4 * dots ψ {both (wrap x (lin x_1 (0, -1))) (wrap x (lin x_1 (1, -1)))} 0 + 1 / 4 * dots ψ {both (wrap x (lin x_1 (1, -1))) (wrap x (lin x_1 (1, 0)))} 0 + secondNeighbour / 2 * dots ψ {both (wrap x (lin x_1 (1, 0))) (wrap x (lin x_1 (0, -1)))} 0) = ↑ng / 3 * (ev ψ) (hamiltonian L)
  simp only [hamiltonian, map_sum, map_add, map_smul, exchange_eq ψ (ne _ _ _).1, exchange_eq ψ (ne _ _ _).2, smul_eq_mul]
  --> ⊢ … = ↑ng / 3 * ∑ x, ∑ x_1, ∑ x_2, ((if Even ↑x_2 then breathing else 1) * (dots ψ {both (hexagon x x_1 x_2) (hexagon x x_1 (x_2 + 1))} 0 / 4) + secondNeighbour * (dots ψ {both (hexagon x x_1 x_2) (hexagon x x_1 (x_2 + 2))} 0 / 4))
  rw [Fintype.sum_prod_type, mul_sum]
  refine sum_congr rfl fun i _ => ?_
  --> i : ZMod L;  x✝ : i ∈ univ  ⊢ (long)
  rw [mul_sum]
  refine sum_congr rfl fun j _ => ?_
  --> j : ZMod L;  x✝ : j ∈ univ  ⊢ (long)
  simp only [hex]
  exact bond_orbits (fun p q => dots ψ {both (wrap (i, j) p) (wrap (i, j) q)} 0) fun p q => by simp only [both, add_comm]

lemma lower_bound (F : Facts) (hL : 32 ≤ L) (hψ : IsState ψ) : 3 * L ^ 2 * (-0.44512756 : ℝ) ≤ mean (hamiltonian L) ψ := by
  obtain ⟨-, -, -, -, -, -, -, -, -, -, -, bonds, -, small, -⟩ := id F
  --> bonds : ∀ b < 3, bondMoment b < momentCount ∧ termApart (momentWord (bondMoment b)) (momentTerm (bondMoment b)) (standard 1 b ((b + 1) % 3)) 1 b ((b + 1) % 3) = 0
  --> small : -0.44512756 + ∑ j ∈ range momentCount, |leftover j| * ↑(3 ^ termK (momentWord j) (momentTerm j)) ≤ 0
  have want : ∑ j ∈ range momentCount, wanted j * momentValue ψ j = ng / 3 * mean (hamiltonian L) ψ := by
    have b0 := bonds 0 (by norm_num)
    --> b0 : bondMoment 0 < momentCount ∧ termApart (momentWord (bondMoment 0)) (momentTerm (bondMoment 0)) (standard 1 0 ((0 + 1) % 3)) 1 0 ((0 + 1) % 3) = 0
    have b1 := bonds 1 (by norm_num)
    --> b1 : bondMoment 1 < momentCount ∧ termApart (momentWord (bondMoment 1)) (momentTerm (bondMoment 1)) (standard 1 1 ((1 + 1) % 3)) 1 1 ((1 + 1) % 3) = 0
    have b2 := bonds 2 (by norm_num)
    --> b2 : bondMoment 2 < momentCount ∧ termApart (momentWord (bondMoment 2)) (momentTerm (bondMoment 2)) (standard 1 2 ((2 + 1) % 3)) 1 2 ((2 + 1) % 3) = 0
    simp only [← energy ψ F, wanted, add_mul, ite_mul, zero_mul, sum_add_distrib, sum_ite_eq', mem_range, b0.1, b1.1, b2.1, if_true,
      momentValue, termValue_eq ψ F b0.2, termValue_eq ψ F b1.2, termValue_eq ψ F b2.2]
    --> ⊢ 1 / 1 / 4 * matched ψ 1 0 ((0 + 1) % 3) + 1 / 4 * matched ψ 1 1 ((1 + 1) % 3) + 0 / 1 / 2 * matched ψ 1 2 ((2 + 1) % 3) = breathing / 4 * matched ψ 1 0 1 + 1 / 4 * matched ψ 1 1 2 + secondNeighbour / 2 * matched ψ 1 2 0
    norm_num [breathing, secondNeighbour]
  have split : ∑ j ∈ range momentCount, leftover j * momentValue ψ j = squares ψ / 18014398509481984 - ng / 3 * mean (hamiltonian L) ψ := by
    rw [← want, squares_eq ψ F hL, sum_div, ← sum_sub_distrib]
    --> ⊢ … = ∑ x ∈ range momentCount, ((∑ i ∈ range (momentSize x), itemValue (momentItem x i)) * momentValue ψ x / 18014398509481984 - wanted x * momentValue ψ x)
    exact sum_ext fun j _ => by rw [leftover]; /-> j : ℕ;  x✝ : j < momentCount  ⊢ ((∑ i ∈ range (momentSize j), itemValue (momentItem j i)) / 18014398509481984 - wanted j) * momentValue ψ j = (∑ i ∈ range (momentSize j), itemValue (momentItem j i)) * momentValue ψ j / 18014398509481984 - wanted j * momentValue ψ j -/ ring
  have le : ∑ j ∈ range momentCount, leftover j * momentValue ψ j ≤
      (∑ j ∈ range momentCount, |leftover j| * ((3 ^ termK (momentWord j) (momentTerm j) : ℕ) : ℝ)) * (ng * L ^ 2) := by
    rw [sum_mul]
    --> ⊢ … ≤ ∑ i ∈ range momentCount, |leftover i| * ↑(3 ^ termK (momentWord i) (momentTerm i)) * (↑ng * ↑L ^ 2)
    refine sum_le_sum fun j _ => (le_abs_self _).trans ?_
    --> j : ℕ;  x✝ : j ∈ range momentCount
    --> ⊢ |leftover j * momentValue ψ j| ≤ |leftover j| * ↑(3 ^ termK (momentWord j) (momentTerm j)) * (↑ng * ↑L ^ 2)
    rw [abs_mul, mul_assoc, Nat.cast_pow, Nat.cast_ofNat, momentValue, termValue]
    --> ⊢ |leftover j| * |matched ψ (termK (momentWord j) (momentTerm j)) (termX (momentWord j) (momentTerm j)) (termY (momentWord j) (momentTerm j))| ≤ |leftover j| * (3 ^ termK (momentWord j) (momentTerm j) * (↑ng * ↑L ^ 2))
    exact mul_le_mul_of_nonneg_left (matched_le ψ hψ _ _ _) (abs_nonneg _)
  have pos : (0 : ℝ) < ng := Nat.cast_pos.2 (by decide)
  have := mul_le_mul_of_nonneg_right small (by positivity : (0 : ℝ) ≤ ng * L ^ 2)
  --> this : (-0.44512756 + ∑ j ∈ range momentCount, |leftover j| * ↑(3 ^ termK (momentWord j) (momentTerm j))) * (↑ng * ↑L ^ 2) ≤ 0 * (↑ng * ↑L ^ 2)
  refine le_of_mul_le_mul_left ?_ pos
  --> ⊢ ↑ng * (3 * ↑L ^ 2 * -0.44512756) ≤ ↑ng * mean (hamiltonian L) ψ
  linarith [squares_nonneg ψ F]

end Kagome
end

theorem main : Facts → Claim (-0.44512756) :=
  fun F => Filter.eventually_atTop.2 ⟨32, fun _ hL _ ψ hψ => Kagome.lower_bound ψ F hL hψ⟩
```
